# Strictly correlated electrons on a grid: bounds proved in Lean

## Problem

I want rigorous lower and upper bounds on the strictly-correlated-electron energy of 19 electrons with a molecule-like density, in hartree: the least mean Coulomb repulsion of any probability distribution of their positions that has that density. The density is constant on each of 225 cubic cells of side 1.011 bohr, and two electrons repel by 1/r averaged over their cells. The cells' charges and these averages are rounded to multiples of 2⁻⁴⁰.

## Result

The exact value is 53.58123399640605467227085488772087272063684634152463910370699579829453566744613… The proved lower and upper bounds agree to 999 decimal places. The bounds differ by 1.9e-1002 of the upper one.

## The claim in Lean 4

```lean
import Mathlib

/-- Each cell's place on the grid, and its mean number of electrons in units of 2⁻⁴⁰. -/
def cells : List ((ℕ × ℕ × ℕ) × ℕ) :=
  [((0, 0, 3), 32974556364), ((0, 0, 4), 38077447788), ((0, 0, 5), 31512439984),
    ((0, 1, 2), 32731986573), … (883 more numbers) …, 27863243352)]

/-- 1/r averaged over two cells, in units of 2⁻⁴⁰, by how many steps apart they are along each axis. -/
def table : List (List (List ℕ)) :=
  [[[2047106468463, 1066760301565, 542838838455, 362388027719, 271856437864, 217499618981, 181254033024],
      [1066760301565, 770522878544, 486243405996, 343857915823, 263750104761, 213278351561, 178788587573],
      [542838838455, 486243405996, … (277 more numbers) …, 110424050817]]]

abbrev Cell := Fin 225

noncomputable def mass (a : Cell) : ℝ :=
  ((cells.getD a default).2 : ℕ) / 2 ^ 40

noncomputable def repulsion (a b : Cell) : ℝ :=
  let p := (cells.getD a default).1
  let q := (cells.getD b default).1
  (((table.getD (p.1.dist q.1) []).getD (p.2.1.dist q.2.1) []).getD (p.2.2.dist q.2.2) 0 : ℕ) / 2 ^ 40

/-- The repulsion of electrons of which `n a` are in the cell `a`. -/
noncomputable def energy (n : Cell → ℕ) : ℝ :=
  ((∑ a, ∑ b, repulsion a b * n a * n b) - ∑ a, repulsion a a * n a) / 2

/-- Every random arrangement of 19 electrons with the given mean density has a mean repulsion of at least `bound`. -/
def Claim (bound : ℝ) : Prop :=
  ∀ (S : Finset (Cell → ℕ)) (p : (Cell → ℕ) → ℝ), (∀ n ∈ S, 0 ≤ p n ∧ ∑ a, n a = 19) →
    ∑ n ∈ S, p n = 1 → (∀ a, ∑ n ∈ S, p n * n a = mass a) → bound ≤ ∑ n ∈ S, p n * energy n
```

## Numerical facts

These assertions were checked in ball arithmetic. The proof assumes them, as the proposition `Facts` about exact real numbers, with their definitions in the namespace `Numerics`. A body of `...` stands for an array in the certificate.

```python
# What the computer checks for Solution.lean.
#
# Python never runs this file. The checker translates it into Lean definitions, and verifies its
# assertions, which the proof then assumes as `Facts`. A function whose body is ... is an array of
# data.npz, a @table is computed only once, and subtracting one Nat from another stops at 0.
#
#   1. The system
#   2. The trial potential
#   3. The symmetries
#   4. The tree
#   5. Unpacking the cuts
#   6. The minorants
#   7. The correction
#   8. The upper bound


# ==== 1. The system ===============================================================================

# This is just x. But Lean can't evaluate it, so the proof is the same whatever the sizes are.
def sealed(x: Nat) -> Nat:
    return x if 0 < pi else 0

N = sealed(19)  # electrons
M = sealed(225)  # cells
assert 0 < N

# Lean can't see into data.npz, so a few lists are written out in this file, each on one long line.
# This picks the entry i % 16 of a list.
def nth(i: Nat, x0: Nat, x1: Nat, x2: Nat, x3: Nat, x4: Nat, x5: Nat, x6: Nat, x7: Nat, x8: Nat,
        x9: Nat, x10: Nat, x11: Nat, x12: Nat, x13: Nat, x14: Nat, x15: Nat) -> Nat:
    def four(k: Nat, a: Nat, b: Nat, c: Nat, d: Nat) -> Nat:
        return (a if k % 2 == 0 else b) if k % 4 < 2 else (c if k % 2 == 0 else d)
    return four(i // 4, four(i, x0, x1, x2, x3), four(i, x4, x5, x6, x7),
                four(i, x8, x9, x10, x11), four(i, x12, x13, x14, x15))

# These repeat Problem.lean, as `claim_iff` confirms. Masses and repulsions are in units of 2^-40.
@table(225)
def cell_place(i: Nat) -> Nat: return nth(i // 16, nth(i, 30000000000, 40000000000, 50000000000, 20000100000, 30000100000, 40000100000, 50000100000, 60000100000, 20000200000, 30000200000, 40000200000, 50000200000, 60000200000, 20000300000, 30000300000, 40000300000), nth(i, 50000300000, 60000300000, 30000400000, 40000400000, 50000400000, 60000400000, 40000500000, 10000000001, … (the rest is mostly numbers)
@table(225)
def cell_mass(i: Nat) -> Nat: return nth(i // 16, nth(i, 32974556364, 38077447788, 31512439984, 32731986573, 54234655694, 73400955848, 62161974380, 33652212570, 38253880657, 78095761737, 133859792873, 111662373045, 50827966737, 34972558179, 78071773578, 148546998092), nth(i, 122256241946, 52234946842, 46276214912, 71892593199, 63026377455, 32979112490, 27136935956, 32522897007, 48180039264, 65735306648, 77821880592, 58617627968, 29794769575, 37479176018, 61274395249, 100334208359), … (the rest is mostly numbers)
def flat_table_from_0(i: Nat) -> Nat: return nth(i // 16, nth(i, 2047106468463, 1066760301565, 542838838455, 362388027719, 271856437864, 217499618981, 181254033024, 1066760301565, 770522878544, 486243405996, 343857915823, 263750104761, 213278351561, 178788587573, 542838838455, 486243405996), nth(i, 384547594304, 301634617230, 243179645420, 201949856809, 171954807339, 362388027719, 343857915823, 301634617230, 256343241792, 217511205701, 186512904012, 162121701465, 271856437864, 263750104761, … (the rest is mostly numbers)
def flat_table_from_256(i: Nat) -> Nat: return nth(i // 16, nth(i, 150815956500, 139246554423, 128169009524, 178788587573, 176421021129, 169845221300, 160350006538, 149386468186, 138119069467, 127288131283, 171954807339, 169845221300, 163953588891, 155364178330, 145330131448, 134894130171), nth(i, 124750612735, 162121701465, 160350006538, 155364178330, 147996989388, 139246769593, 129987290270, 120838991525, 150815956500, 149386468186, 145330131448, 139246769593, 131885075049, 123938020565, 115933323696, 139246554423), nth(i, 138119069467, 134894130171, 129987290270, 123938020565, 117273677422, 110424050817, 0, 0, 0, 0, 0, 0, 0, 0, 0, 0), 0, 0, 0, 0, 0, 0, 0, 0, 0, 0, 0, 0, 0)
@table(294)
def flat_table(i: Nat) -> Nat:
    return (flat_table_from_0(i) if i < 256 else flat_table_from_256(i))

table_x = 7
table_y = 6
table_z = 7

def coordinate(a: Nat, axis: Nat) -> Nat:
    return cell_place(a) // 100000 ** axis % 100000

def steps_apart(a: Nat, b: Nat, axis: Nat) -> Nat:
    return (coordinate(a, axis) - coordinate(b, axis)) + (coordinate(b, axis) - coordinate(a, axis))

def table_entry(i: Nat, j: Nat, k: Nat) -> Nat:
    return (flat_table((i * table_y + j) * table_z + k)
            if i < table_x and j < table_y and k < table_z else 0)

@table(M, M)
def cell_repulsion(a: Nat, b: Nat) -> Nat:
    return table_entry(steps_apart(a, b, 0), steps_apart(a, b, 1), steps_apart(a, b, 2))

def density(a: Nat) -> Real:
    return cell_mass(a) / 1099511627776

def interaction(a: Nat, b: Nat) -> Real:
    return cell_repulsion(a, b) / 1099511627776


# ==== 2. The trial potential ======================================================================

# A state with its electrons in the cells x(i) is "low" if, in units of 2^-40,
#     trial_offset + its repulsion  <  the sum of trial_potential(x(i)).
# The search has to show that every low state is an exception.
trial_offset = sealed(0)
@table(225)
def trial_potential(i: Nat) -> Nat: return nth(i // 16, nth(i, 1399305223353, 1410235846234, 1133428340179, 1507968344138, 1873885559599, 1934567773939, 1607369229028, 1014062398073, 1596932688928, 2057092332081, 2206573290020, 1832950378313, 1142654220419, 1387961248689, 1806593387634, 1960826646613), nth(i, 1636852683162, 999122172497, 1247958484394, 1324793249459, 1085061842795, 633227988991, 649034255251, 1382667312846, 1955017442579, 2300351684260, 2286906369683, 1854188845193, … (the rest is mostly numbers)
# Exception j has its electron i in the cell exception_cell(j, i). Its deficit says how low it is.
exception_count = sealed(225)
def exception_cell(j: Nat, i: Nat) -> Nat: ...

assert all(exception_cell(j, i) < M for j in range(exception_count) for i in range(N))

@table(exception_count)
def exception_deficit(j: Nat) -> Nat:
    return sum(trial_potential(exception_cell(j, i)) for i in range(N)) - (
        trial_offset + sum(cell_repulsion(exception_cell(j, i), exception_cell(j, k))
                           for i in range(N) for k in range(i)))


# ==== 3. The symmetries ===========================================================================

# Symmetry g moves each cell a to cell_image(g, a).
symmetry_count = sealed(1)
def cell_image(g: Nat, a: Nat) -> Nat: ...

assert 0 < symmetry_count

# It is a permutation that keeps the trial potential and the repulsion (`exists_isSymmetry`).
assert all(cell_image(g, a) < M and trial_potential(cell_image(g, a)) == trial_potential(a)
           and all((a == b or cell_image(g, a) != cell_image(g, b))
                   and cell_repulsion(cell_image(g, a), cell_image(g, b)) == cell_repulsion(a, b)
                   for b in range(M))
           for g in range(symmetry_count) for a in range(M))

# It makes each exception j out of another, exception_source(g, j).
def source_shift(g: Nat, j: Nat) -> Nat: ...

def exception_source(g: Nat, j: Nat) -> Nat:
    return (j + source_shift(g, j)) % exception_count

@table(exception_count, M)
def exception_occupation(j: Nat, a: Nat) -> Nat:
    return sum(1 if exception_cell(j, i) == a else 0 for i in range(N))

assert all(exception_occupation(j, cell_image(g, a))
           == exception_occupation(exception_source(g, j), a)
           for g in range(symmetry_count) for j in range(exception_count) for a in range(M))


# ==== 4. The tree =================================================================================

# Node t stands for the states with one electron in each of the cells fixed_cell(t, i), for i <
# fixed_count(t), and all the others in cells a with is_open(t, a). Its code says why they are
# settled:
#     a                        either cell a has one more electron (node t + 1),
#                              or it hasn't (node second_child(t)),
#     M + m                    minorant m passes the pair test here,
#     M + minorant_count + j   the only such state is exception j,
#     anything higher          each of them has an image that comes earlier.

node_count = sealed(68141)
minorant_count = sealed(2710)
def node_code(t: Nat) -> Nat: ...

# The tree is stored in preorder. The proof needn't know how we unpack it, because we then check the
# result.

@table(node_count)
def size_from_end(s: Nat) -> Nat:
    return 1 if s == 0 or node_code(node_count - 1 - s) >= M else (
        1 + size_from_end(s - 1) + size_from_end(s - 1 - size_from_end(s - 1)))

def second_child(t: Nat) -> Nat:
    return t + 1 + size_from_end(node_count - 2 - t)

@table(node_count)
def unfinished_ancestor(t: Nat) -> Nat:
    return (t - 1 if t == 0 or node_code(t - 1) < M
            else unfinished_ancestor(min(unfinished_ancestor(t - 1), t - 1)))

def skipped_nodes(t: Nat) -> Nat:  # Between t and its parent.
    return 0 if node_code(t - 1) < M else t - 1 - unfinished_ancestor(t - 1)

@table(node_count)
def fixed_count(t: Nat) -> Nat:
    return 0 if t == 0 else (
        fixed_count(t - 1 - skipped_nodes(t)) + (1 if skipped_nodes(t) == 0 else 0))

@table(node_count, N)
def fixed_cell(t: Nat, i: Nat) -> Nat:
    return 0 if t == 0 else (
        node_code(t - 1) if skipped_nodes(t) == 0 and i == fixed_count(t - 1)
        else fixed_cell(t - 1 - skipped_nodes(t), i))

@table(64)
def bit_value(i: Nat) -> Nat:
    return 2 ** i

@table(node_count, M // 64 + 1)
def closed_bits(t: Nat, word: Nat) -> Nat:
    a = node_code(t - 1 - skipped_nodes(t))
    return 0 if t == 0 else closed_bits(t - 1 - skipped_nodes(t), word) + (
        bit_value(a % 64) if skipped_nodes(t) > 0 and a // 64 == word else 0)

def is_open(t: Nat, a: Nat) -> Nat:
    return 1 - closed_bits(t, a // 64) // bit_value(a % 64) % 2

# The root holds every state.
assert 0 < node_count and fixed_count(0) == 0 and all(is_open(0, a) != 0 for a in range(M))
assert all(fixed_cell(t, i) < M for t in range(node_count) for i in range(fixed_count(t)))

# Two children hold every state of their parent (`Node.Splits`).
assert all(M <= node_code(t) or (
    t + 1 < second_child(t) and second_child(t) < node_count
    and fixed_count(t + 1) == fixed_count(t) + 1
    and fixed_cell(t + 1, fixed_count(t)) == node_code(t)
    and fixed_count(second_child(t)) == fixed_count(t)
    and all(fixed_cell(t + 1, i) == fixed_cell(t, i)
            and fixed_cell(second_child(t), i) == fixed_cell(t, i)
            for i in range(fixed_count(t)))
    and all(is_open(t, a) == 0
            or (is_open(t + 1, a) != 0 and (a == node_code(t) or is_open(second_child(t), a) != 0))
            for a in range(M))
) for t in range(node_count))

# Some leaves are exceptions (`hasTree_of_leaf`).
def node_exception(t: Nat) -> Nat:
    return node_code(t) - (M + minorant_count)

assert all(node_code(t) < M + minorant_count or exception_count <= node_exception(t) or (
    fixed_count(t) == N
    and all(fixed_cell(t, i) == exception_cell(node_exception(t), i) for i in range(N))
) for t in range(node_count))

# Pattern k has pattern(k, a) electrons in cell a. A state comes the earlier, the lower the first
# pattern that it contains.
def pattern(k: Nat, a: Nat) -> Nat: ...

def node_pattern(t: Nat) -> Nat:
    return (node_exception(t) - exception_count) // symmetry_count

def node_symmetry(t: Nat) -> Nat:
    return (node_exception(t) - exception_count) % symmetry_count

def fixed_on(t: Nat, a: Nat) -> Nat:
    return sum(1 if fixed_cell(t, i) == a else 0 for i in range(fixed_count(t)))

# At the leaves with higher codes, an image contains a pattern that is earlier than any of theirs.
assert all(node_code(t) < M + minorant_count or node_exception(t) < exception_count or (
    all(pattern(node_pattern(t), cell_image(node_symmetry(t), a)) <= fixed_on(t, a)
        for a in range(M))
    and all(0 != sum(1 if pattern(k, a) != 0 and is_open(t, a) == 0
                     and fixed_on(t, a) < pattern(k, a) else 0 for a in range(M))
            for k in range(node_pattern(t) + 1))
) for t in range(node_count))


# ==== 5. Unpacking the cuts =======================================================================

# You can skip this section. The proof holds whatever its last four functions return.

@table(64)
def two_to(i: Nat) -> Nat:
    return 2 ** i

# A region is a form with small coefficients, kept as a set of marks: 2 a for n_a, 2 a + 1 for -n_a,
# and both for 2 n_a. It is stored as the two or three marks by which it differs from an earlier
# region.
region_count = sealed(418751)
def region_back(f: Nat) -> Nat: ...
def region_changes(f: Nat) -> Nat: ...
def region_level(f: Nat) -> Nat: ...
def changed_mark(e: Nat) -> Nat: ...

@table(region_count)
def first_change(f: Nat) -> Nat:
    return 0 if f == 0 else first_change(f - 1) + region_changes(f - 1)

def flipped(marks: Nat, word: Nat, mark: Nat) -> Nat:
    return marks if mark // 64 != word else (
        marks + two_to(mark % 64) if marks // two_to(mark % 64) % 2 == 0
        else marks - two_to(mark % 64))

def changed(marks: Nat, word: Nat, e: Nat, count: Nat) -> Nat:
    return marks if count == 0 else flipped(
        changed(marks, word, e, count - 1), word, changed_mark(e + count - 1))

@table(region_count, (M + 31) // 32)
def region_marks(f: Nat, word: Nat) -> Nat:
    return 0 if f == 0 else changed(
        region_marks(f - 1 - region_back(f), word), word, first_change(f), region_changes(f))

def region_coefficient(f: Nat, a: Nat) -> Nat:  # Raised by 1.
    marks = region_marks(f, a // 32)
    pair = 0 if marks == 0 else marks // two_to(2 * (a % 32)) % 4
    return 3 if pair == 3 else (1 + pair) % 3

# Any other form is a column, which is an earlier column plus a fixed-point number in each cell. How
# many bits that has after the point depends on both the column and the cell. A cell whose detail is
# 0 has nothing stored.
column_count = sealed(30227)
def column_back(f: Nat) -> Nat: ...
def column_scale(f: Nat) -> Nat: ...
def column_drop(f: Nat) -> Nat: ...
def column_detail(f: Nat) -> Nat: ...
def column_block(f: Nat) -> Nat: ...
def row_detail(block: Nat, a: Nat) -> Nat: ...
def whole_part(i: Nat) -> Nat: ...
def fraction_word(i: Nat) -> Nat: ...

def fraction_width(f: Nat, a: Nat) -> Nat:
    return min(column_scale(f), (row_detail(column_block(f), a) + column_detail(f) - 128) // 4)

# This counts 2^32 for a whole part, and 1 for each bit of the fraction.
def stored_size(f: Nat, a: Nat) -> Nat:
    return 0 if row_detail(column_block(f), a) == 0 else 4294967296 + fraction_width(f, a)

@table(column_count * M)
def stored_before(e: Nat) -> Nat:
    return 0 if e == 0 else stored_before(e - 1) + stored_size((e - 1) // M, (e - 1) % M)

def column_change(f: Nat, a: Nat) -> Nat:
    e = stored_before(f * M + a) % 4294967296
    one = two_to(fraction_width(f, a))
    fraction = ((fraction_word(e // 32) + fraction_word(e // 32 + 1) * 4294967296)
                // two_to(e % 32) % one)
    return two_to(column_scale(f)) // one * (
        64 * one if stored_size(f, a) == 0
        else whole_part(stored_before(f * M + a) // 4294967296) * one + fraction)

@table(column_count, M)
def column_coefficient(f: Nat, a: Nat) -> Nat:
    return 0 if f == 0 else (
        (0 if column_back(f) == 0 else column_coefficient(f - 1 - (column_back(f) - 1), a))
        + column_change(f, a) - two_to(column_scale(f)) * column_drop(f))

# Each minorant lists its regions in increasing order, and then its columns.
def sparse_start(m: Nat) -> Nat: ...
def sparse_unit(m: Nat) -> Nat: ...
def sparse_gap(e: Nat) -> Nat: ...
def sparse_weight(e: Nat) -> Nat: ...
def dense_start(m: Nat) -> Nat: ...
def dense_gap(e: Nat) -> Nat: ...
def dense_weight(e: Nat) -> Nat: ...
def dense_level(e: Nat) -> Nat: ...

@table(sparse_start(minorant_count))
def sparse_region(e: Nat) -> Nat:
    return sparse_gap(0) if e == 0 else (sparse_region(e - 1) + sparse_gap(e)) % region_count

@table(dense_start(minorant_count))
def dense_column(e: Nat) -> Nat:
    return dense_gap(0) if e == 0 else (dense_column(e - 1) + dense_gap(e)) % column_count

@table(minorant_count)
def sparse_count(m: Nat) -> Nat:
    return sparse_start(m + 1) - sparse_start(m)

def dense_entry(m: Nat, c: Nat) -> Nat:
    return dense_start(m) + c - sparse_count(m)

def cut_count(m: Nat) -> Nat:
    return sparse_count(m) + dense_start(m + 1) - dense_start(m)

def cut_weight(m: Nat, c: Nat) -> Nat:
    return (sparse_unit(m) * sparse_weight(sparse_start(m) + c) if c < sparse_count(m)
            else dense_weight(dense_entry(m, c)))

def cut_level(m: Nat, c: Nat) -> Nat:
    return (region_level(sparse_region(sparse_start(m) + c)) if c < sparse_count(m)
            else dense_level(dense_entry(m, c)))

def cut_coefficient(m: Nat, c: Nat, a: Nat) -> Nat:
    return (region_coefficient(sparse_region(sparse_start(m) + c), a) if c < sparse_count(m)
            else column_coefficient(dense_column(dense_entry(m, c)), a))


# ==== 6. The minorants ============================================================================

# Minorant m is the energy less the sum over its cuts c of y z (z - 1), where z = k.n - j is a whole
# number. That is again the energy of a system with a pair interaction w and a potential v, in units
# of 2^-40.

def cut_value(x: Nat, j: Nat) -> Nat:  # (x - j) (x - j - 1) with signs.
    return (x - j) * (x - j - 1) + (j - x) * (j - x + 1)

def squared_distance(x: Nat, y: Nat) -> Nat:
    distance = max(x, y) - min(x, y)
    return distance * distance

# These two affect only the speed.
cut_block = sealed(13)

def usual_coefficient(m: Nat, c: Nat) -> Nat:
    return cut_coefficient(
        m, c, 0 if cut_coefficient(m, c, 0) == cut_coefficient(m, c, M - 1) else M // 2)

def minorant_passes(m: Nat) -> Nat:
    C = cut_count(m)

    @table(C)
    def y(c: Nat) -> Nat:
        return cut_weight(m, c)

    @table(C)
    def j(c: Nat) -> Nat:
        return cut_level(m, c)

    @table(M + 1, C)
    def k(a: Nat, c: Nat) -> Nat:
        return cut_coefficient(m, c, a) if a < M else usual_coefficient(m, c)

    # Most cuts have the same coefficient in most cells, and we pretend that a cell number M has
    # that coefficient in each. We take the cuts in blocks. In most blocks, one of any two cells is
    # like cell M, and their springs are known already.
    blocks = (C + cut_block - 1) // cut_block

    def size(block: Nat) -> Nat:
        return min(cut_block, C - cut_block * block)

    def springs(block: Nat, a: Nat, b: Nat) -> Nat:
        first = cut_block * block
        return sum(y(first + i) * squared_distance(k(a, first + i), k(b, first + i))
                   for i in range(size(block)))

    @table(M, blocks)
    def stretch(a: Nat, block: Nat) -> Nat:
        return springs(block, a, M)

    def quick_springs(block: Nat, a: Nat, b: Nat) -> Nat:
        left = stretch(a, block)
        right = stretch(b, block)
        return left + right if min(left, right) == 0 else springs(block, a, b)

    @table(M, M)
    def lower_half(a: Nat, b: Nat) -> Nat:
        return (cell_repulsion(a, b) + sum(quick_springs(block, a, b) for block in range(blocks))
                if b <= a else 0)

    def w(a: Nat, b: Nat) -> Nat:
        return lower_half(max(a, b), min(a, b))

    @table(M)
    def v(a: Nat) -> Nat:
        return trial_potential(a) + (sum(
            y(cut_block * block + i)
            * cut_value(N * k(a, cut_block * block + i), j(cut_block * block + i))
            for block in range(blocks) for i in range(size(block))) + N - 1) // N

    # The pair test: the energy would be nonnegative even if every pair of free electrons were the
    # cheapest pair (`Node.Passes`).
    def leaf_passes(t: Nat) -> Nat:
        fixed = fixed_count(t)
        free = N - fixed
        gain = trial_offset + sum(w(fixed_cell(t, i), fixed_cell(t, l)) for i in range(fixed)
                                  for l in range(i))
        loss = sum(v(fixed_cell(t, i)) for i in range(fixed))

        @table(M)
        def allowed(a: Nat) -> Nat:
            return is_open(t, a)

        @table(M)
        def field(a: Nat) -> Nat:
            return sum(w(a, fixed_cell(t, i)) for i in range(fixed))

        return 1 if 0 < free and all(allowed(a) == 0 or all(allowed(b) == 0 or (
            2 * loss + free * (v(a) + v(b))
            <= 2 * gain + free * (field(a) + field(b) + (free - 1) * w(a, b))
        ) for b in range(a + 1)) for a in range(M)) else 0

    return 1 if all(node_code(t) != M + m or leaf_passes(t) == 1 for t in range(node_count)) else 0

# Each minorant passes the pair test at the leaves that name it (`exists_cuts`).
assert all(minorant_passes(m) == 1 for m in range(minorant_count))


# ==== 7. The correction ===========================================================================

# Each cell's potential is finally lowered by a fraction. Its numerator and denominator are long
# numbers, whose digits in base 10000 are correction_digit(a, l) and correction_scale(l).
correction_limbs = sealed(12)
def correction_digit(a: Nat, l: Nat) -> Nat: ...
@table(12)
def correction_scale(i: Nat) -> Nat: return nth(i, 7509, 7409, 1057, 3827, 8394, 165, 1627, 9361, 9368, 869, 8869, 129, 0, 0, 0, 0)

# This makes up for every deficit (`exception_deficit_le`). We compare digit by digit, with each
# carry shifted to keep it from being negative.
@table(exception_count, correction_limbs)
def exception_lift(j: Nat, l: Nat) -> Nat:
    return sum(correction_digit(exception_cell(j, i), l) for i in range(N))

@table(exception_count, correction_limbs + 1)
def exception_carry(j: Nat, l: Nat) -> Nat:
    return exception_deficit(j) if l == 0 else (
        exception_lift(j, l - 1) + exception_carry(j, l - 1)
        + exception_deficit(j) * (9999 - correction_scale(l - 1))) // 10000

assert all(exception_carry(j, 0) <= exception_carry(j, correction_limbs)
           and all(exception_deficit(j) * correction_scale(l)
                   + exception_carry(j, 0) + 10000 * exception_carry(j, l + 1)
                   <= exception_lift(j, l) + exception_carry(j, l) + 10000 * exception_carry(j, 0)
                   for l in range(correction_limbs))
           for j in range(exception_count))

# The mean of the correction is the number listed (`bound_trial`).
@table(12)
def correction_total(i: Nat) -> Nat: return nth(i, 109560971536191524, 104138224906288009, 106144284896210641, 109392954229560827, 102057624362148298, 106703518762278832, 89035223821748920, 95019418086106209, 102565006668403389, 104726795448109937, 99159221835793734, 1425458303286441, 0, 0, 0, 0)

assert all(correction_total(l) == sum(cell_mass(a) * correction_digit(a, l) for a in range(M))
           for l in range(correction_limbs))


# ==== 8. The upper bound ==========================================================================

# State j of the plan has its electron i in the cell plan_cell(j, i). Its probability is
# weight / (2^40 scale), two long numbers whose digits in base 10000 are as follows.
plan_size = sealed(225)
plan_limbs = sealed(15)
def plan_cell(j: Nat, i: Nat) -> Nat: ...
def plan_weight(j: Nat, l: Nat) -> Nat: ...
@table(15)
def plan_scale(i: Nat) -> Nat: return nth(i, 6711, 9863, 581, 1254, 968, 8956, 2190, 4703, 9440, 5308, 8361, 6, 0, 0, 0, 0)

assert all(plan_cell(j, i) < M for j in range(plan_size) for i in range(N))

# The plan has exactly the right density (`sum_probability_mul_occupation`). We compare digit by
# digit, with each carry shifted to keep it from being negative.
@table(M, plan_size)
def plan_occupation(a: Nat, j: Nat) -> Nat:
    return sum(1 if plan_cell(j, i) == a else 0 for i in range(N))

@table(M, plan_limbs)
def plan_mass(a: Nat, l: Nat) -> Nat:
    return sum(plan_occupation(a, j) * plan_weight(j, l) for j in range(plan_size))

@table(M, plan_limbs + 1)
def plan_carry(a: Nat, l: Nat) -> Nat:
    return cell_mass(a) if l == 0 else (
        plan_mass(a, l - 1) + plan_carry(a, l - 1)
        + cell_mass(a) * (9999 - plan_scale(l - 1))) // 10000

assert all(plan_carry(a, plan_limbs) == plan_carry(a, 0)
           and all(plan_mass(a, l) + plan_carry(a, l) + 10000 * plan_carry(a, 0)
                   == cell_mass(a) * plan_scale(l) + plan_carry(a, 0) + 10000 * plan_carry(a, l + 1)
                   for l in range(plan_limbs))
           for a in range(M))

# Its total weight and its energy are the numbers listed (`sum_probability_mul_energy`).
# The energy is split so that nothing reaches 2^64.
@table(plan_size)
def plan_energy(j: Nat) -> Nat:
    return sum(cell_repulsion(plan_cell(j, i), plan_cell(j, k)) for i in range(N) for k in range(i))

@table(15)
def plan_total(i: Nat) -> Nat: return nth(i, 1074736, 1147981, 1164442, 1118772, 1084187, 1075832, 1187820, 1150218, 1163020, 1143953, 1156114, 1140981, 1092867, 75055, 0, 0)
@table(15)
def plan_high(i: Nat) -> Nat: return nth(i, 14724113055, 15740648831, 15949982942, 15330982549, 14850802216, 14733749284, 16268258222, 15770179844, 15931958944, 15681359020, 15850310895, 15638131265, 14959436442, 1029478354, 0, 0)
@table(15)
def plan_low(i: Nat) -> Nat: return nth(i, 2305496619066936, 2496340280437026, 2453189394775129, 2406962321120505, 2285020186882427, 2234676803515430, 2629837228497366, 2448607688129317, 2549221934751724, 2472288488940905, 2474238209853825, 2601200469920690, 2396368990736281, 166758737326497, 0, 0)

assert all(
    plan_total(l) == sum(plan_weight(j, l) for j in range(plan_size))
    and plan_high(l) == sum(plan_energy(j) // 2 ** 32 * plan_weight(j, l) for j in range(plan_size))
    and plan_low(l) == sum(plan_energy(j) % 2 ** 32 * plan_weight(j, l) for j in range(plan_size))
    for l in range(plan_limbs))
```

The certificate's arrays, by value or by size: whole_part: 5439904; changed_mark: 2680184; fraction_word: 592797; sparse_gap: 821638; sparse_weight: 821638; region_back: 418751; region_changes: 418751; region_level: 418751; row_detail: 1152 × 225; dense_weight: 64454; dense_level: 64454; node_code: 68141; dense_gap: 64454; column_back: 30227; column_block: 30227; column_scale: 30227; column_drop: 30227; column_detail: 30227; sparse_start: 2711; sparse_unit: 2710; plan_weight: 225 × 15; dense_start: 2711; correction_digit: 225 × 12; plan_cell: 225 × 19; exception_cell: 225 × 19; source_shift: 1 × 225; cell_image: 1 × 225; pattern: 0 × 225.

## Proof

Comments that start with `-->` or `/->` are Lean's own output: what is new in the first goal and its hypotheses before the next tactic, apart from very long entries. In them, … is a subterm that hasn't changed since that goal or hypothesis was last shown.

```lean
/-!
# The strictly-correlated-electron energy, by branch and cut

Electrons occupy the cells of a grid, and we bound the least mean repulsion that they can have at a
given density. An explicit random arrangement gives the upper bound. By duality, the lower bound
says that in a certain external potential no arrangement has a negative energy.

We prove that from one inequality, `z * (z - 1) ≥ 0` for a whole number `z`, and one kind of case
distinction, that a cell either holds one more electron or doesn't. Subtracting such *cuts* from the
energy leaves a *minorant*, again with pair forces, in which all likely pairs cost nearly the same.
So it loses little to pretend that every pair is the cheapest. Where that still loses too much, we
distinguish two cases, and choose new cuts in each.

## Main definitions

* `SCE.IsLowerBound E N ρ b`: every random arrangement of `N` particles with density `ρ` has a mean
  energy `E` of at least `b`. `Claim` is a case of this.
* `SCE.Trial`: a potential, and the exceptional states on which a search may give up.
* `SCE.region`: the states with some particles fixed, and the others on the open sites.
* `SCE.SearchTree`: the certificate, a tree of regions with three kinds of leaf.

## Main results

They hold for any finite set of sites, any energy, and any number of particles on a site.

* `SCE.isLowerBound_of_searchTree`, **the theorem to read**: a tree whose root holds every state
  gives a lower bound at every density. `SCE.System.isLowerBound` applies it.
* `SCE.totalEnergy_le_of_cuts`: any cuts give a minorant of an energy with pair forces.
* `SCE.PairTest.le_totalEnergy`: such an energy is bounded by its cheapest pair.

## Layout

Part I is enough for a first reading. The numbers refer to `paper.md`, which gives the sources.

* **I. Mathematics.** *Plans and duality* and *Pair energies* (§1), *Trial potentials* (§5),
  *Symmetry and scores* (§8), *Cuts* (§2, §3), *The pair test* (§3) and *Search trees* (§4).
* **II. Machine arithmetic.** *Numbered sites*, *Cuts in natural numbers*,
  *Nodes in natural numbers* and *Long numbers* (§5).
* **III. This certificate.** *The system*, *The trial potential*, *The symmetries*,
  *The lower bound*, *The upper bound* and *The result*.
-/

noncomputable section

namespace SCE

open Finset

/-!
# Part I. Mathematics

Nothing in this part knows about our system, or about how a certificate is stored.
-/

/-!
## Plans and duality

`N` particles occupy a finite set `ι` of sites. A *state* `n : ι → ℕ` says how many are on each
site, and a *plan* is a random state with a prescribed mean `ρ`. We want the least mean energy of a
plan. Any one plan bounds it from above. A lower bound has to hold for them all.
-/

section Plans

variable {ι κ : Type*} [Fintype ι] {N : ℕ} {ρ : ι → ℝ} {E : (ι → ℕ) → ℝ} {b c : ℝ}

/-- A probability distribution on the states of `N` particles, with mean density `ρ`. -/
structure Plan (N : ℕ) (ρ : ι → ℝ) where
  /-- The states that can occur. -/
  states : Finset (ι → ℕ)
  /-- The probability of each of them. -/
  prob : (ι → ℕ) → ℝ
  /-- No probability is negative. -/
  prob_nonneg : ∀ n ∈ states, 0 ≤ prob n
  /-- Every state has `N` particles. -/
  sum_state : ∀ n ∈ states, ∑ a, n a = N
  /-- The probabilities add up to one. -/
  sum_prob : ∑ n ∈ states, prob n = 1
  /-- The mean state is `ρ`. -/
  density : ∀ a, ∑ n ∈ states, prob n * n a = ρ a

namespace Plan

variable (P : Plan N ρ) {f g : (ι → ℕ) → ℝ}

/-- The expectation of the observable `f`. -/
def mean (f : (ι → ℕ) → ℝ) : ℝ := ∑ n ∈ P.states, P.prob n * f n

/-- A constant is its own mean. -/
@[simp] theorem mean_const : P.mean (fun _ ↦ c) = c := by
  rw [mean, ← sum_mul, P.sum_prob, one_mul]

/-- The mean occupation of a site is its density. -/
@[simp] theorem mean_apply (a : ι) : P.mean (fun n ↦ n a) = ρ a := P.density a

/-- Means add. -/
@[simp] theorem mean_add : P.mean (fun n ↦ f n + g n) = P.mean f + P.mean g := by
  simp only [mean, mul_add, sum_add_distrib]

/-- A constant factor comes out of a mean. -/
@[simp] theorem mean_const_mul : P.mean (fun n ↦ c * f n) = c * P.mean f := by
  simp only [mean, mul_sum, mul_left_comm]

/-- A constant divisor comes out of a mean. -/
@[simp] theorem mean_div_const : P.mean (fun n ↦ f n / c) = P.mean f / c := by
  simp only [div_eq_inv_mul, mean_const_mul]

/-- The mean of a finite sum is the sum of the means. -/
@[simp] theorem mean_sum (s : Finset κ) (f : κ → (ι → ℕ) → ℝ) :
    P.mean (fun n ↦ ∑ k ∈ s, f k n) = ∑ k ∈ s, P.mean (f k) := by
  simp only [mean, mul_sum, sum_comm (t := s)]

/-- An inequality that holds in every state of `N` particles holds in the mean. -/
theorem mean_mono (h : ∀ n, ∑ a, n a = N → f n ≤ g n) : P.mean f ≤ P.mean g :=
  sum_le_sum fun n hn ↦ mul_le_mul_of_nonneg_left (h n (P.sum_state n hn)) (P.prob_nonneg n hn)

/-- States `n k` with probabilities `p k` make a plan if their mean is `ρ`. They may repeat. -/
theorem exists_of_mixture {s : Finset κ} {n : κ → ι → ℕ} {p : κ → ℝ}
    (nonneg : ∀ k ∈ s, 0 ≤ p k) (particles : ∀ k ∈ s, ∑ a, n k a = N) (total : ∑ k ∈ s, p k = 1)
    (density : ∀ a, ∑ k ∈ s, p k * n k a = ρ a) :
    ∃ P : Plan N ρ, ∀ f, P.mean f = ∑ k ∈ s, p k * f (n k) := by
  have merge (f : (ι → ℕ) → ℝ) :
      ∑ m ∈ s.image n, (∑ k ∈ s with n k = m, p k) * f m = ∑ k ∈ s, p k * f (n k) :=
    sum_image' _ fun k _ ↦ by simp +contextual [sum_mul, sum_filter]
  exact ⟨{
    states := s.image n
    prob m := ∑ k ∈ s with n k = m, p k
    prob_nonneg _ _ := sum_nonneg fun k hk ↦ nonneg k (mem_filter.1 hk).1
    sum_state := forall_mem_image.2 particles
    sum_prob := by simpa [total] using merge 1
    density a := (merge _).trans (density a) }, merge⟩

end Plan

/-- Every plan of `N` particles with density `ρ` has a mean energy `E` of at least `bound`. -/
def IsLowerBound (E : (ι → ℕ) → ℝ) (N : ℕ) (ρ : ι → ℝ) (bound : ℝ) : Prop :=
  ∀ P : Plan N ρ, bound ≤ P.mean E

/-- A lower bound can be weakened. -/
theorem IsLowerBound.mono (h : IsLowerBound E N ρ c) (hb : b ≤ c) : IsLowerBound E N ρ b :=
  fun P ↦ hb.trans (h P)

/-- A lower bound can be converted to another unit of energy. -/
theorem IsLowerBound.div_const (h : IsLowerBound E N ρ b) (hc : 0 ≤ c) :
    IsLowerBound (fun n ↦ E n / c) N ρ (b / c) :=
  fun P ↦ P.mean_div_const ▸ div_le_div_of_nonneg_right (h P) hc

/-- **Weak duality.** A lower bound `e` on the ground-state energy in the external potential `-v`
gives a lower bound at every density. -/
theorem isLowerBound_of_potential (v : ι → ℝ) (e : ℝ)
    (h : ∀ n, ∑ a, n a = N → e + ∑ a, v a * n a ≤ E n) :
    IsLowerBound E N ρ (e + ∑ a, v a * ρ a) := fun P ↦ by
  --> ⊢ e + ∑ a, v a * ρ a ≤ P.mean E
  simpa only [P.mean_add, P.mean_const, P.mean_sum, P.mean_const_mul, P.mean_apply]
    using P.mean_mono h

end Plans

/-!
## Pair energies

The energy of `Problem.lean` is a sum over pairs of particles. These are the rules for calculating
with such sums.
-/

section Pairs

variable {ι κ : Type*} [Fintype ι] {N : ℕ} {w w' : ι → ι → ℝ} {m n : ι → ℕ}

/-- The energy of the state `n`, if two particles on the sites `a` and `b` repel by `w a b`. -/
def pairEnergy (w : ι → ι → ℝ) (n : ι → ℕ) : ℝ :=
  ((∑ a, ∑ b, w a b * n a * n b) - ∑ a, w a a * n a) / 2

/-- The energies of two interactions add. -/
theorem pairEnergy_add :
    pairEnergy (fun a b ↦ w a b + w' a b) n = pairEnergy w n + pairEnergy w' n := by
  simp only [pairEnergy, add_mul, sum_add_distrib]
  --> ⊢ (∑ x, ∑ x_1, w x x_1 * ↑(n x) * ↑(n x_1) + ∑ x, ∑ x_1, w' x x_1 * ↑(n x) * ↑(n x_1) - (∑ x, w x x * ↑(n x) + ∑ x, w' x x * ↑(n x))) / 2 = (∑ x, ∑ x_1, w x x_1 * ↑(n x) * ↑(n x_1) - ∑ x, w x x * ↑(n x)) / 2 + (∑ x, ∑ x_1, w' x x_1 * ↑(n x) * ↑(n x_1) - ∑ x, w' x x * ↑(n x)) / 2
  ring

/-- The energy is proportional to the interaction. -/
theorem pairEnergy_const_mul (c : ℝ) :
    pairEnergy (fun a b ↦ c * w a b) n = c * pairEnergy w n := by
  simp only [pairEnergy, mul_assoc, ← mul_sum]
  --> ⊢ (c * ∑ i, ∑ i_1, w i i_1 * (↑(n i) * ↑(n i_1)) - c * ∑ i, w i i * ↑(n i)) / 2 = c * ((∑ x, ∑ x_1, w x x_1 * (↑(n x) * ↑(n x_1)) - ∑ a, w a a * ↑(n a)) / 2)
  ring

/-- Dividing the interaction divides the energy. -/
theorem pairEnergy_div_const (c : ℝ) :
    pairEnergy (fun a b ↦ w a b / c) n = pairEnergy w n / c := by
  simp only [pairEnergy, div_mul_eq_mul_div, ← sum_div]
  --> ⊢ ((∑ i, ∑ i_1, w i i_1 * ↑(n i) * ↑(n i_1)) / c - (∑ i, w i i * ↑(n i)) / c) / 2 = (∑ a, ∑ b, w a b * ↑(n a) * ↑(n b) - ∑ a, w a a * ↑(n a)) / 2 / c
  ring

/-- The energies of finitely many interactions add. -/
theorem pairEnergy_sum (s : Finset κ) (w : κ → ι → ι → ℝ) :
    pairEnergy (fun a b ↦ ∑ c ∈ s, w c a b) n = ∑ c ∈ s, pairEnergy (w c) n := by
  simp only [pairEnergy, ← sum_div, sum_mul, sum_sub_distrib, sum_comm (s := s)]

/-- The energy adds up `w` over the ordered pairs of different particles, and halves the sum. -/
theorem pairEnergy_eq_sum [DecidableEq ι] (w : ι → ι → ℝ) (n : ι → ℕ) :
    pairEnergy w n = (∑ a, ∑ b, w a b * (n a * (n b - if a = b then 1 else 0) : ℕ)) / 2 := by
  have pairs (a b) : w a b * (n a * (n b - if a = b then 1 else 0) : ℕ) =
      w a b * n a * n b - if a = b then w a b * n a else 0 := by
    obtain rfl | h := eq_or_ne a b
    --> ⊢ w a a * ↑(n a * (n a - if a = a then 1 else 0)) = w a a * ↑(n a) * ↑(n a) - if a = a then w a a * ↑(n a) else 0
    · simp [Nat.le_mul_self, mul_sub, Nat.mul_sub, mul_assoc]
    --> h : a ≠ b
    · simp [h, mul_assoc]
  simp only [pairEnergy, pairs, sum_sub_distrib, sum_ite_eq, mem_univ, if_true]

/-- A stronger interaction has more energy. Only the occupied sites matter. -/
theorem pairEnergy_mono (h : ∀ a b, n a ≠ 0 → n b ≠ 0 → w a b ≤ w' a b) :
    pairEnergy w n ≤ pairEnergy w' n := by
  classical
  simp only [pairEnergy_eq_sum]
  --> ⊢ (∑ a, ∑ b, w a b * ↑(n a * (n b - if a = b then 1 else 0))) / 2 ≤ (∑ a, ∑ b, w' a b * ↑(n a * (n b - if a = b then 1 else 0))) / 2
  gcongr (∑ a, ∑ b, ?_) / 2 with a _ b
  --> a : ι;  a✝¹ : a ∈ univ;  b : ι;  a✝ : b ∈ univ
  --> ⊢ w a b * ↑(n a * (n b - if a = b then 1 else 0)) ≤ w' a b * ↑(n a * (n b - if a = b then 1 else 0))
  by_cases! occupied : n a = 0 ∨ n b = 0
  --> occupied : n a = 0 ∨ n b = 0
  · obtain empty | empty := occupied <;> simp [empty]
  --> occupied : n a ≠ 0 ∧ n b ≠ 0
  · grw [h a b occupied.1 occupied.2]

/-- The energy of a separable interaction is a product of sums, less the self-energies. -/
theorem pairEnergy_mul (f g : ι → ℝ) :
    pairEnergy (fun a b ↦ f a * g b) n =
      ((∑ a, f a * n a) * (∑ a, g a * n a) - ∑ a, f a * g a * n a) / 2 := by
  rw [pairEnergy, sum_mul_sum]
  --> ⊢ (∑ a, ∑ b, f a * g b * ↑(n a) * ↑(n b) - ∑ a, f a * g a * ↑(n a)) / 2 = (∑ i, ∑ j, f i * ↑(n i) * (g j * ↑(n j)) - ∑ a, f a * g a * ↑(n a)) / 2
  congr! 4
  --> x✝¹ : ι;  a✝¹ : x✝¹ ∈ univ;  x✝ : ι;  a✝ : x✝ ∈ univ
  --> ⊢ f x✝¹ * g x✝ * ↑(n x✝¹) * ↑(n x✝) = f x✝¹ * ↑(n x✝¹) * (g x✝ * ↑(n x✝))
  ring

/-- Each particle belongs to `N - 1` pairs, so a potential can be disguised as an interaction. -/
theorem pairEnergy_potential (hn : ∑ a, n a = N) (f : ι → ℝ) :
    pairEnergy (fun a b ↦ f a + f b) n = (N - 1) * ∑ a, f a * n a := by
  have left := pairEnergy_mul (n := n) f 1
  --> left : pairEnergy (fun a b => f a * 1 b) n = ((∑ a, f a * ↑(n a)) * ∑ a, 1 a * ↑(n a) - ∑ a, f a * 1 a * ↑(n a)) / 2
  have right := pairEnergy_mul (n := n) 1 f
  --> right : pairEnergy (fun a b => 1 a * f b) n = ((∑ a, 1 a * ↑(n a)) * ∑ a, f a * ↑(n a) - ∑ a, 1 a * f a * ↑(n a)) / 2
  simp only [Pi.one_apply, mul_one, one_mul, ← Nat.cast_sum, hn] at left right
  --> left : pairEnergy (fun a b => f a) n = ((∑ a, f a * ↑(n a)) * ↑N - ∑ a, f a * ↑(n a)) / 2
  --> right : pairEnergy (fun a b => f b) n = (↑N * ∑ a, f a * ↑(n a) - ∑ a, f a * ↑(n a)) / 2
  rw [pairEnergy_add, left, right]
  --> ⊢ ((∑ a, f a * ↑(n a)) * ↑N - ∑ a, f a * ↑(n a)) / 2 + (↑N * ∑ a, f a * ↑(n a) - ∑ a, f a * ↑(n a)) / 2 = (↑N - 1) * ∑ a, f a * ↑(n a)
  ring

/-- Two groups of particles have their own energies, and one of interaction. -/
theorem pairEnergy_add_right (hw : ∀ a b, w a b = w b a) :
    pairEnergy w (m + n) = pairEnergy w m + pairEnergy w n + ∑ a, (∑ b, w a b * m b) * n a := by
  have swap : ∑ a, ∑ b, w a b * m a * n b = ∑ a, ∑ b, w a b * m b * n a := by
    rw [sum_comm]
    --> ⊢ ∑ y, ∑ x, w x y * ↑(m x) * ↑(n y) = ∑ a, ∑ b, w a b * ↑(m b) * ↑(n a)
    simp only [hw]
  simp only [pairEnergy, Pi.add_apply, Nat.cast_add, mul_add, add_mul, sum_add_distrib, swap,
    sum_mul, mul_right_comm _ (n _ : ℝ) (m _ : ℝ)]
  --> ⊢ (∑ x, ∑ x_1, w x x_1 * ↑(m x) * ↑(m x_1) + ∑ x, ∑ x_1, w x x_1 * ↑(m x_1) * ↑(n x) + (∑ a, ∑ b, w a b * ↑(m b) * ↑(n a) + ∑ x, ∑ x_1, w x x_1 * ↑(n x) * ↑(n x_1)) - (∑ x, w x x * ↑(m x) + ∑ x, w x x * ↑(n x))) / 2 = (∑ a, ∑ b, w a b * ↑(m a) * ↑(m b) - ∑ a, w a a * ↑(m a)) / 2 + (∑ a, ∑ b, w a b * ↑(n a) * ↑(n b) - ∑ a, w a a * ↑(n a)) / 2 + ∑ x, ∑ i, w x i * ↑(m i) * ↑(n x)
  ring

/-- A new particle interacts with each of those that were there before it. -/
theorem pairEnergy_add_single [DecidableEq ι] (hw : ∀ a b, w a b = w b a) (a : ι) :
    pairEnergy w (n + Pi.single a 1) = pairEnergy w n + ∑ b, w a b * n b := by
  simp [pairEnergy, Pi.single_apply, mul_add, add_mul, sum_add_distrib, hw _ a]
  --> ⊢ (∑ x, ∑ x_1, w x x_1 * ↑(n x) * ↑(n x_1) + ∑ x, w a x * ↑(n x) + (∑ x, w a x * ↑(n x) + w a a) - (∑ x, w x x * ↑(n x) + w a a)) / 2 = (∑ a, ∑ b, w a b * ↑(n a) * ↑(n b) - ∑ a, w a a * ↑(n a)) / 2 + ∑ b, w a b * ↑(n b)
  ring

/-- Renaming the sites doesn't change the energy. -/
theorem pairEnergy_comp (w : ι → ι → ℝ) (σ : Equiv.Perm ι) (n : ι → ℕ) :
    pairEnergy (fun a b ↦ w (σ a) (σ b)) (n ∘ σ) = pairEnergy w n := by
  unfold pairEnergy
  --> ⊢ (∑ a, ∑ b, (fun a b => w (σ a) (σ b)) a b * ↑((n ∘ ⇑σ) a) * ↑((n ∘ ⇑σ) b) - ∑ a, (fun a b => w (σ a) (σ b)) a a * ↑((n ∘ ⇑σ) a)) / 2 = (∑ a, ∑ b, w a b * ↑(n a) * ↑(n b) - ∑ a, w a a * ↑(n a)) / 2
  congr 2
  --> ⊢ ∑ a, ∑ b, (fun a b => w (σ a) (σ b)) a b * ↑((n ∘ ⇑σ) a) * ↑((n ∘ ⇑σ) b) = ∑ a, ∑ b, w a b * ↑(n a) * ↑(n b)
  · exact Fintype.sum_equiv σ _ _ fun _ ↦ Fintype.sum_equiv σ _ _ fun _ ↦ rfl
  --> ⊢ ∑ a, (fun a b => w (σ a) (σ b)) a a * ↑((n ∘ ⇑σ) a) = ∑ a, w a a * ↑(n a)
  · exact Fintype.sum_equiv σ _ _ fun _ ↦ rfl

end Pairs

/-!
## Trial potentials

Weak duality loses nothing at the optimal potential. But there many states tie for the lowest
energy, and the potential consists of long fractions, so a search that rounds its numbers can't
confirm it. Instead the search gets a slightly deeper potential, made of short numbers, and may give
up on some *exceptions*. Making the potential shallower again raises the energy of every state, so
only the exceptions have to be looked at in exact arithmetic.
-/

section Trials

variable {ι : Type*} [Fintype ι] {N : ℕ} {ρ : ι → ℝ} {E : (ι → ℕ) → ℝ}

/-- The task for a search: to show that `∑ a, potential a * n a ≤ offset + E n` for every state `n`
but the exceptions. It comes with a correction to the potential that takes care of those. -/
structure Trial (E : (ι → ℕ) → ℝ) where
  /-- The depth of the external potential. -/
  potential : ι → ℝ
  /-- A constant that is added to the energy. -/
  offset : ℝ
  /-- The states on which the search may give up. -/
  exceptions : Set (ι → ℕ)
  /-- How much shallower the potential is made afterwards. -/
  correction : ι → ℝ
  /-- The correction lowers the energy of no state. -/
  correction_nonneg : ∀ a, 0 ≤ correction a
  /-- With the correction, the inequality holds for the exceptions. -/
  lifted : ∀ n ∈ exceptions, ∑ a, (potential a - correction a) * n a ≤ offset + E n

namespace Trial

variable (T : Trial E)

/-- The energy of a state in the trial potential. We call the state *low* if this is negative. -/
def excess (n : ι → ℕ) : ℝ := T.offset + E n - ∑ a, T.potential a * n a

/-- What a search has to show about each state: if it is low, then it is an exception. -/
def Settles (n : ι → ℕ) : Prop := T.excess n < 0 → n ∈ T.exceptions

/-- The lower bound that the corrected potential gives at the density `ρ`. -/
def bound (ρ : ι → ℝ) : ℝ := -T.offset + ∑ a, (T.potential a - T.correction a) * ρ a

/-- **Weak duality with exceptions.** If every low state is an exception, then the bound holds. -/
theorem isLowerBound (h : ∀ n, ∑ a, n a = N → T.Settles n) : IsLowerBound E N ρ (T.bound ρ) := by
  refine isLowerBound_of_potential _ _ fun n hn ↦ neg_add_le_iff_le_add.2 ?_
  --> n : ι → ℕ;  hn : ∑ a, n a = N  ⊢ ∑ a, (T.potential a - T.correction a) * ↑(n a) ≤ T.offset + E n
  obtain low | high := lt_or_ge (T.excess n) 0
  --> low : T.excess n < 0
  · exact T.lifted n (h n hn low)
  --> high : 0 ≤ T.excess n
  · grw [← T.correction_nonneg]
    --> ⊢ ∑ a, (T.potential a - 0) * ↑(n a) ≤ T.offset + E n
    simpa only [excess, sub_nonneg, sub_zero] using high

end Trial

end Trials

/-!
## Symmetry and scores

A permutation `σ` of the sites moves the state `n` to its *image* `n ∘ σ.symm`. If that makes no
difference to a search, we may turn each state whichever way suits us. We may also have several ways
of searching, and use for each state the one that suits it. *Scores* make both choices at once.
-/

namespace Trial

variable {ι τ β : Type*} [Fintype ι] [LinearOrder β] {N : ℕ} {E : (ι → ℕ) → ℝ} (T : Trial E)

/-- A permutation of the sites that makes no difference to a search. It needn't keep the density, or
the correction. -/
structure IsSymmetry (σ : Equiv.Perm ι) : Prop where
  /-- It keeps the excess. -/
  excess_comp : ∀ n, T.excess (n ∘ σ) = T.excess n
  /-- It keeps the exceptions. -/
  comp_mem : ∀ n ∈ T.exceptions, n ∘ σ ∈ T.exceptions

/-- No score of any image of the state `n` is lower than its own score `r`. -/
def IsLowest (score : τ → (ι → ℕ) → β) (r : τ) (n : ι → ℕ) : Prop :=
  ∀ s σ, T.IsSymmetry σ → score r n ≤ score s (n ∘ σ.symm)

/-- **Without loss of generality**, one of a state's scores is the lowest. For if any state is
unsettled, then so is one whose score can't be lowered. -/
theorem settles_of_isLowest [Finite τ] [Nonempty τ] (score : τ → (ι → ℕ) → β)
    (h : ∀ r n, ∑ a, n a = N → T.IsLowest score r n → T.Settles n) (n : ι → ℕ)
    (hn : ∑ a, n a = N) : T.Settles n := by
  have back {σ} (m) (hσ : T.IsSymmetry σ) (image : T.Settles (m ∘ σ.symm)) : T.Settles m := by
    rw [Settles, ← hσ.excess_comp] at image
    --> image : T.excess ((m ∘ ⇑(Equiv.symm σ)) ∘ ⇑σ) < 0 → m ∘ ⇑(Equiv.symm σ) ∈ T.exceptions
    simpa [Settles, Function.comp_assoc] using fun low ↦ hσ.comp_mem _ (image low)
  by_contra bad
  --> bad : ¬T.Settles n  ⊢ False
  obtain ⟨⟨r, π⟩, bad, lowest⟩ := Set.exists_min_image {p : τ × Equiv.Perm ι | ¬T.Settles (n ∘ p.2)}
    (fun p ↦ score p.1 (n ∘ p.2)) (Set.toFinite _) ⟨(Classical.arbitrary τ, 1), bad⟩
  --> r : τ;  π : Equiv.Perm ι;  bad : (r, π) ∈ {p | ¬T.Settles (n ∘ ⇑p.2)}
  --> lowest : ∀ b ∈ {p | ¬T.Settles (n ∘ ⇑p.2)}, score (r, π).1 (n ∘ ⇑(r, π).2) ≤ score b.1 (n ∘ ⇑b.2)
  exact bad <| h r _ ((Equiv.sum_comp π n).trans hn) fun s σ hσ ↦
    lowest (s, π * σ.symm) (mt (back (n ∘ π) hσ) bad)

end Trial

/-!
## Cuts

If the numbers `k a` and `j` are whole, then so is `z = ∑ a, k a * n a - j`, and `z (z - 1) ≥ 0`.
When `k` is the indicator of a region, this says that the region can't hold between `j` and `j + 1`
particles. When `k` is a finely rounded real function, it says that a square is nonnegative, so we
need no separate treatment of positive semidefinite forms.
-/

section Cuts

variable {ι : Type*} [Fintype ι] {N : ℕ} {w w' : ι → ι → ℝ} {v v' : ι → ℝ} {n : ι → ℕ}

/-- The energy of the state `n` in the external potential `-v`. -/
def totalEnergy (w : ι → ι → ℝ) (v : ι → ℝ) (n : ι → ℕ) : ℝ :=
  pairEnergy w n - ∑ a, v a * n a

/-- The parabola that is negative only strictly between `0` and `1`. -/
def pronic (z : ℝ) : ℝ := z * (z - 1)

/-- **Charge is whole**, and no whole number lies strictly between `0` and `1`. -/
theorem pronic_intCast_nonneg (z : ℤ) : 0 ≤ pronic z := by
  rw [pronic, mul_sub_one, sub_nonneg, ← sq]
  --> ⊢ ↑z ≤ ↑z ^ 2
  exact_mod_cast Int.le_self_sq z

/-- Lagrange's identity: springs between all the particles measure their variance. -/
theorem pairEnergy_springs (hn : ∑ a, n a = N) (k : ι → ℝ) :
    pairEnergy (fun a b ↦ (k a - k b) ^ 2) n =
      N * ∑ a, k a ^ 2 * n a - (∑ a, k a * n a) ^ 2 := by
  have expand (a b) : (k a - k b) ^ 2 = k a ^ 2 + k b ^ 2 + -2 * (k a * k b) := by ring
  simp only [expand]
  --> ⊢ pairEnergy (fun a b => k a ^ 2 + k b ^ 2 + -2 * (k a * k b)) n = …
  rw [pairEnergy_add, pairEnergy_potential hn, pairEnergy_const_mul, pairEnergy_mul]
  --> ⊢ (↑N - 1) * ∑ a, k a ^ 2 * ↑(n a) + -2 * (((∑ a, k a * ↑(n a)) * ∑ a, k a * ↑(n a) - ∑ a, k a * k a * ↑(n a)) / 2) = …
  simp only [← sq]
  --> ⊢ (↑N - 1) * ∑ a, k a ^ 2 * ↑(n a) + -2 * (((∑ a, k a * ↑(n a)) ^ 2 - ∑ a, k a ^ 2 * ↑(n a)) / 2) = …
  ring

/-- A cut is a potential less the energy of springs between all the particles. -/
theorem pronic_eq_sub_springs (hn : ∑ a, n a = N) (k : ι → ℝ) (j : ℝ) :
    N * pronic (∑ a, k a * n a - j) =
      ∑ a, pronic (N * k a - j) * n a - N * pairEnergy (fun a b ↦ (k a - k b) ^ 2) n := by
  have expand (a) : pronic (N * k a - j) * n a =
      N ^ 2 * (k a ^ 2 * n a) - N * (2 * j + 1) * (k a * n a) + j * (j + 1) * n a := by
    rw [pronic]
    --> ⊢ (↑N * k a - j) * (↑N * k a - j - 1) * ↑(n a) = …
    ring
  simp only [expand, sum_add_distrib, sum_sub_distrib, ← mul_sum, ← Nat.cast_sum, hn]
  --> ⊢ ↑N * pronic (∑ a, k a * ↑(n a) - j) = ↑N ^ 2 * ∑ i, k i ^ 2 * ↑(n i) - ↑N * (2 * j + 1) * ∑ a, k a * ↑(n a) + j * (j + 1) * ↑N - …
  rw [pairEnergy_springs hn, pronic]
  --> ⊢ ↑N * ((∑ a, k a * ↑(n a) - j) * (∑ a, k a * ↑(n a) - j - 1)) = … - ↑N * (↑N * ∑ a, k a ^ 2 * ↑(n a) - (∑ a, k a * ↑(n a)) ^ 2)
  ring

/-- If `k` and `j` are whole, the springs of a cut never hold more energy than its potential. -/
theorem springs_le (hn : ∑ a, n a = N) (k : ι → ℤ) (j : ℤ) :
    N * pairEnergy (fun a b ↦ (k a - k b) ^ 2) n ≤ ∑ a, pronic (N * k a - j) * n a := by
  rw [← sub_nonneg, ← pronic_eq_sub_springs hn]
  --> ⊢ 0 ≤ ↑N * pronic (∑ a, ↑(k a) * ↑(n a) - ↑j)
  exact mul_nonneg N.cast_nonneg (by simpa using pronic_intCast_nonneg (∑ a, k a * n a - j))

/-- **Minorants.** Take any cuts `(k c, j c)` with weights `y c ≥ 0`. Adding their springs to the
interaction, and deepening the potential to match, lowers the energy of every state. -/
theorem totalEnergy_le_of_cuts {κ : Type*} (s : Finset κ) (y : κ → ℝ) (k : κ → ι → ℤ) (j : κ → ℤ)
    (hy : ∀ c ∈ s, 0 ≤ y c) (hw : ∀ a b, w' a b ≤ w a b + ∑ c ∈ s, y c * (k c a - k c b) ^ 2)
    (hv : ∀ a, ∑ c ∈ s, y c * pronic (N * k c a - j c) ≤ N * (v' a - v a))
    (hN : 0 < N) (hn : ∑ a, n a = N) : totalEnergy w' v' n ≤ totalEnergy w v n := by
  have key := calc N * (pairEnergy w' n - pairEnergy w n)
    _ ≤ ∑ c ∈ s, y c * (N * pairEnergy (fun a b ↦ (k c a - k c b) ^ 2) n) := by
      grw [pairEnergy_mono fun a b _ _ ↦ hw a b]
      --> ⊢ ↑N * (pairEnergy (fun a b => w a b + ∑ c ∈ s, y c * (↑(k c a) - ↑(k c b)) ^ 2) n - pairEnergy w n) ≤ …
      simp [pairEnergy_add, pairEnergy_sum, pairEnergy_const_mul, mul_sum, mul_left_comm]
    _ ≤ ∑ c ∈ s, y c * ∑ a, pronic (N * k c a - j c) * n a :=
      sum_le_sum fun c hc ↦ mul_le_mul_of_nonneg_left (springs_le hn (k c) (j c)) (hy c hc)
    _ = ∑ a, (∑ c ∈ s, y c * pronic (N * k c a - j c)) * n a := by
      simp only [mul_sum, sum_mul, mul_assoc]
      --> ⊢ ∑ x ∈ s, ∑ i, y x * (pronic (↑N * ↑(k x i) - ↑(j x)) * ↑(n i)) = ∑ x, ∑ x_1 ∈ s, y x_1 * (pronic (↑N * ↑(k x_1 x) - ↑(j x_1)) * ↑(n x))
      exact sum_comm
    _ ≤ ∑ a, N * (v' a - v a) * n a := by gcongr with a; /-> a : ι;  a✝ : a ∈ univ  ⊢ ∑ c ∈ s, y c * pronic (↑N * ↑(k c a) - ↑(j c)) ≤ ↑N * (v' a - v a) -/ exact hv a
    _ = N * (∑ a, v' a * n a - ∑ a, v a * n a) := by
      simp only [mul_assoc, ← mul_sum, sub_mul, sum_sub_distrib]
  --> key : ↑N * (pairEnergy w' n - pairEnergy w n) ≤ ↑N * (∑ a, v' a * ↑(n a) - ∑ a, v a * ↑(n a))
  rw [totalEnergy, totalEnergy]
  --> ⊢ pairEnergy w' n - ∑ a, v' a * ↑(n a) ≤ pairEnergy w n - ∑ a, v a * ↑(n a)
  linarith [le_of_mul_le_mul_left key (Nat.cast_pos.2 hN)]

end Cuts

/-!
## The pair test

Good cuts make all likely pairs of sites cost the same. Then it loses little to pretend that every
pair of particles is the cheapest pair, which can be found by inspection.
-/

section PairTest

variable {ι : Type*} [Fintype ι] {N k : ℕ} {w : ι → ι → ℝ} {v : ι → ℝ} {e : ℝ} {f n : ι → ℕ}

/-- The energy is a mean over pairs of particles, so it is at least that of the cheapest pair. -/
theorem le_totalEnergy_of_pairs (hN : 0 < N) (hn : ∑ a, n a = N)
    (h : ∀ a b, n a ≠ 0 → n b ≠ 0 → 2 * e ≤ N * ((N - 1) * w a b - v a - v b)) :
    e ≤ totalEnergy w v n := by
  classical
  obtain rfl | hN : N = 1 ∨ 1 < N := by omega
  · -- A single particle has no pairs, but then the hypothesis doesn't mention `w`.
    obtain ⟨a, -, ha⟩ := exists_ne_zero_of_sum_ne_zero (hn ▸ one_ne_zero : ∑ a, n a ≠ 0)
    --> a : ι;  ha : n a ≠ 0
    obtain rfl : Pi.single a 1 = n := funext fun b ↦
      (sum_eq_sum_iff_of_le (f := Pi.single a 1) (by grind)).1 (by simp [hn]) b (mem_univ b)
    --> ⊢ e ≤ totalEnergy w v (Pi.single a 1)
    have : totalEnergy w v (Pi.single a 1) = -v a := by
      simp [totalEnergy, pairEnergy, Pi.single_apply]
    have single := h a a ha ha
    --> single : 2 * e ≤ ↑1 * ((↑1 - 1) * w a a - v a - v a)
    push_cast at single
    --> single : 2 * e ≤ 1 * ((1 - 1) * w a a - v a - v a)
    linarith
  · have mean : pairEnergy (fun a b ↦ (e + N * v a) + (e + N * v b)) n ≤
        pairEnergy (fun a b ↦ N * (N - 1) * w a b) n :=
      pairEnergy_mono fun a b ha hb ↦ by linarith [h a b ha hb]
    rw [pairEnergy_potential hn, pairEnergy_const_mul] at mean
    --> mean : (↑N - 1) * ∑ a, (e + ↑N * v a) * ↑(n a) ≤ ↑N * (↑N - 1) * pairEnergy w n
    simp only [add_mul, sum_add_distrib, mul_assoc, ← mul_sum, ← Nat.cast_sum, hn] at mean
    --> mean : (↑N - 1) * (e * ↑N + ↑N * ∑ i, v i * ↑(n i)) ≤ ↑N * ((↑N - 1) * pairEnergy w n)
    have pairs : (0 : ℝ) < N * (N - 1) := mul_pos (by positivity) (sub_pos.2 (mod_cast hN))
    exact le_of_mul_le_mul_left (by rw [totalEnergy]; linarith) pairs

/-- The states that consist of the *fixed* particles `f`, and *free* ones on the *open* sites `U`.
A site can be open even though it holds a fixed particle. -/
def region (f : ι → ℕ) (U : Set ι) : Set (ι → ℕ) :=
  {n | ∃ free, n = f + free ∧ ∀ a, free a ≠ 0 → a ∈ U}

/-- The potential `v`, as the free particles feel it in the presence of the fixed ones `f`. -/
def screened (w : ι → ι → ℝ) (v : ι → ℝ) (f : ι → ℕ) (a : ι) : ℝ := v a - ∑ b, w a b * f b

/-- The fixed particles act on the others as an external potential. -/
theorem totalEnergy_add (hw : ∀ a b, w a b = w b a) :
    totalEnergy w v (f + n) = totalEnergy w v f + totalEnergy w (screened w v f) n := by
  simp only [totalEnergy, screened, pairEnergy_add_right hw, Pi.add_apply, Nat.cast_add, mul_add,
    sub_mul, sum_add_distrib, sum_sub_distrib]
  --> ⊢ pairEnergy w f + pairEnergy w n + ∑ a, (∑ b, w a b * ↑(f b)) * ↑(n a) - (∑ x, v x * ↑(f x) + ∑ x, v x * ↑(n x)) = pairEnergy w f - ∑ a, v a * ↑(f a) + (pairEnergy w n - (∑ x, v x * ↑(n x) - ∑ x, (∑ b, w x b * ↑(f b)) * ↑(n x)))
  ring

/-- The test for an energy of at least `e` in `region f U`, when `k` particles are free. -/
structure PairTest (w : ι → ι → ℝ) (v : ι → ℝ) (e : ℝ) (f : ι → ℕ) (U : Set ι) (k : ℕ) : Prop where
  /-- The interaction is symmetric. -/
  comm : ∀ a b, w a b = w b a
  /-- Some particle is free. -/
  pos : 0 < k
  /-- The energy would be enough even if every free pair were on the same two open sites. -/
  le : ∀ a ∈ U, ∀ b ∈ U,
    2 * (e - totalEnergy w v f) ≤ k * ((k - 1) * w a b - screened w v f a - screened w v f b)

/-- **The pair test** is sound. -/
theorem PairTest.le_totalEnergy {U : Set ι} (test : PairTest w v e f U k) (mem : n ∈ region f U)
    (hn : ∑ a, n a = ∑ a, f a + k) : e ≤ totalEnergy w v n := by
  obtain ⟨free, rfl, hU⟩ := mem
  --> free : ι → ℕ;  hU : ∀ (a : ι), free a ≠ 0 → a ∈ U;  hn : ∑ a, (f + free) a = ∑ a, f a + k
  --> ⊢ e ≤ totalEnergy w v (f + free)
  rw [totalEnergy_add test.comm, ← sub_le_iff_le_add']
  --> ⊢ e - totalEnergy w v f ≤ totalEnergy w (screened w v f) free
  exact le_totalEnergy_of_pairs test.pos (by simpa [sum_add_distrib] using hn) fun a b ha hb ↦
    test.le a (hU a ha) b (hU b hb)

end PairTest

/-!
## Search trees

Where the pair test fails we split the region, until each piece passes it with some minorant, or is
a single exception, or can be left to its image under a symmetry. To decide which images to keep, we
fix a list of *patterns*, and prefer the state that contains the earliest.
-/

section Regions

variable {ι : Type*} {f n : ι → ℕ} {U V : Set ι}

/-- Opening more sites enlarges a region. -/
theorem region_mono (h : U ⊆ V) : region f U ⊆ region f V :=
  fun _ ⟨free, hn, hU⟩ ↦ ⟨free, hn, fun a ha ↦ h (hU a ha)⟩

/-- **Branching.** Either the site `c` holds a free particle, which we fix, or we can close it. -/
theorem region_subset_union [DecidableEq ι] (c : ι) :
    region f U ⊆ region (f + Pi.single c 1) U ∪ region f (U \ {c}) := by
  rintro _ ⟨free, rfl, hU⟩
  --> free : ι → ℕ;  hU : ∀ (a : ι), free a ≠ 0 → a ∈ U
  --> ⊢ f + free ∈ region (f + Pi.single c 1) U ∪ region f (U \ {c})
  by_cases hc : free c = 0
  --> hc : free c = 0
  · exact .inr ⟨free, rfl, fun a ha ↦ ⟨hU a ha, by rintro rfl; /-> a : ι;  ha : free a ≠ 0;  hc : free a = 0  ⊢ False -/ exact ha hc⟩⟩
  --> hc : ¬free c = 0
  · refine .inl ⟨free - Pi.single c 1, funext fun a ↦ ?_, fun a ha ↦ hU a fun h ↦ ?_⟩
    --> a : ι  ⊢ (f + free) a = (f + Pi.single c 1 + (free - Pi.single c 1)) a
    · simp only [Pi.add_apply, Pi.sub_apply, Pi.single_apply]
      --> ⊢ f a + free a = (f a + if a = c then 1 else 0) + (free a - if a = c then 1 else 0)
      grind
    --> a : ι;  ha : (free - Pi.single c 1) a ≠ 0;  h : free a = 0  ⊢ False
    · simp [h] at ha

/-- The number of the first of the patterns `S` that the state `n` contains. -/
def firstPattern (S : ℕ → ι → ℕ) (n : ι → ℕ) : ℕ∞ := ⨅ (k) (_ : S k ≤ n), (k : ℕ∞)

/-- **Symmetry.** Suppose that an image of the fixed particles contains pattern `k`, but that the
patterns up to `k` each need a free particle on a closed site. Then every state has an earlier
image. -/
theorem firstPattern_comp_lt {S : ℕ → ι → ℕ} {σ : ι → ι} {k : ℕ} (h : n ∈ region f U)
    (contains : S k ≤ f ∘ σ) (lacks : ∀ j ≤ k, ∃ a ∉ U, f a < S j a) :
    firstPattern S (n ∘ σ) < firstPattern S n := by
  obtain ⟨free, rfl, hU⟩ := h
  --> free : ι → ℕ;  hU : ∀ (a : ι), free a ≠ 0 → a ∈ U
  --> ⊢ firstPattern S ((f + free) ∘ σ) < firstPattern S (f + free)
  calc firstPattern S ((f + free) ∘ σ) ≤ k := iInf₂_le k fun a ↦ le_add_right (contains a)
    _ < (k + 1 : ℕ) := Nat.cast_lt.2 k.lt_succ_self
    _ ≤ _ := le_iInf₂ fun j hj ↦ Nat.cast_le.2 <| Nat.lt_of_not_le fun early ↦ by
      --> j : ℕ;  hj : S j ≤ f + free;  early : j ≤ k  ⊢ False
      obtain ⟨a, closed, few⟩ := lacks j early
      --> a : ι;  closed : a ∉ U;  few : f a < S j a
      exact closed (hU a fun empty ↦ few.not_ge (by simpa [empty] using hj a))

/-- When all the particles are fixed, only one state is left. -/
theorem eq_of_mem_region [Fintype ι] (h : n ∈ region f U) (hn : ∑ a, n a = ∑ a, f a) : n = f := by
  obtain ⟨free, rfl, -⟩ := h
  --> free : ι → ℕ;  hn : ∑ a, (f + free) a = ∑ a, f a  ⊢ f + free = f
  simpa [sum_add_distrib, funext_iff] using hn

end Regions

section SearchTrees

variable {ι : Type*} [Fintype ι] [DecidableEq ι] {E : (ι → ℕ) → ℝ}

variable (N : ℕ) (T : Trial E) (pattern : ℕ → ι → ℕ) in
/-- `SearchTree N T pattern f U` is a proof by branch and cut that the states of `N` particles in
`region f U` need no further attention. -/
inductive SearchTree : (fixed : ι → ℕ) → (openSites : Set ι) → Prop
  /-- A branch: the site `c` has one more particle, or it is closed. -/
  | branch {f U} (c : ι) (more : SearchTree (f + Pi.single c 1) U)
    (closed : SearchTree f (U \ {c})) : SearchTree f U
  /-- A tree for more open sites will do. -/
  | mono {f U V} (wider : SearchTree f V) (subset : U ⊆ V) : SearchTree f U
  /-- A leaf at which some minorant of the excess passes the pair test. Cuts are one way to make
  minorants, but any nonnegative terms may be taken out. -/
  | minorant {f U w v e k} (test : PairTest w v e f U k) (count : ∑ a, f a + k = N)
    (le : ∀ n, ∑ a, n a = N → totalEnergy w v n - e ≤ T.excess n) : SearchTree f U
  /-- A leaf at which all the particles are fixed, and form an exception. -/
  | exception {f U} (count : ∑ a, f a = N) (mem : f ∈ T.exceptions) : SearchTree f U
  /-- A leaf at which every state has an image with an earlier pattern. -/
  | image {f U σ} (k : ℕ) (symmetry : T.IsSymmetry σ) (contains : pattern k ≤ f ∘ σ.symm)
    (lacks : ∀ j ≤ k, ∃ a ∉ U, f a < pattern j a) : SearchTree f U

variable {N : ℕ} {T : Trial E} {pattern : ℕ → ι → ℕ} {f n : ι → ℕ} {U : Set ι}

/-- A tree settles every state of its region that has no earlier image. -/
theorem SearchTree.settles (tree : SearchTree N T pattern f U) (hn : ∑ a, n a = N)
    (earliest : ∀ σ, T.IsSymmetry σ → firstPattern pattern n ≤ firstPattern pattern (n ∘ σ.symm))
    (mem : n ∈ region f U) : T.Settles n := by
  induction tree with
  --> c : ι;  more✝ : SearchTree N T pattern (f✝ + Pi.single c 1) U✝
  --> closed✝ : SearchTree N T pattern f✝ (U✝ \ {c})
  --> more : n ∈ region (f✝ + Pi.single c 1) U✝ → T.Settles n
  --> closed : n ∈ region f✝ (U✝ \ {c}) → T.Settles n;  mem : n ∈ region f✝ U✝
  | branch c _ _ more closed => exact (region_subset_union c mem).elim more closed
  --> wider✝ : SearchTree N T pattern f✝ V✝;  subset : U✝ ⊆ V✝;  wider : n ∈ region f✝ V✝ → T.Settles n
  --> mem : n ∈ region f✝ U✝
  | mono _ subset wider => exact wider (region_mono subset mem)
  | minorant test count le =>
    --> w✝ : ι → ι → ℝ;  v✝ : ι → ℝ;  e✝ : ℝ;  test : PairTest w✝ v✝ e✝ f✝ U✝ k✝;  count : ∑ a, f✝ a + k✝ = N
    --> le : ∀ (n : ι → ℕ), ∑ a, n a = N → totalEnergy w✝ v✝ n - e✝ ≤ T.excess n;  mem : n ∈ region f✝ U✝
    exact fun low ↦ by linarith [test.le_totalEnergy mem (hn.trans count.symm), le n hn]
  --> count : ∑ a, f✝ a = N;  listed : f✝ ∈ T.exceptions;  mem : n ∈ region f✝ U✝
  | exception count listed => exact fun _ ↦ eq_of_mem_region mem (hn.trans count.symm) ▸ listed
  | image k symmetry contains lacks =>
    --> σ✝ : Equiv.Perm ι;  k : ℕ;  symmetry : T.IsSymmetry σ✝;  contains : pattern k ≤ f✝ ∘ ⇑(Equiv.symm σ✝)
    --> lacks : ∀ j ≤ k, ∃ a ∉ U✝, f✝ a < pattern j a;  mem : n ∈ region f✝ U✝
    exact absurd (firstPattern_comp_lt mem contains lacks) (earliest _ symmetry).not_gt

/-- **The branch-and-cut theorem.** Take any energy `E` and a trial potential `T`. If there is a
search tree that starts with no particle fixed and every site open, then the bound of `T` holds, at
every density. -/
theorem isLowerBound_of_searchTree (tree : SearchTree N T pattern 0 .univ) (ρ : ι → ℝ) :
    IsLowerBound E N ρ (T.bound ρ) :=
  T.isLowerBound <| T.settles_of_isLowest (fun _ : Unit ↦ firstPattern pattern)
    fun _ n hn lowest ↦ tree.settles hn (lowest ()) ⟨n, by simp⟩

end SearchTrees

/-!
# Part II. Machine arithmetic

The whole numbers of `numerics.py` are short and never negative, and it has no lists. This part says
how it makes do with them. It too is independent of our system.
-/

/-!
## Numbered sites

For a program the sites are the numbers below `M`, and a state is an array of such numbers, one for
each particle.
-/

section Positions

variable {M k : ℕ} {x y : ℕ → ℕ}

/-- The state of `k` particles on the sites numbered `x 0, …, x (k - 1)`. -/
def occupation (M k : ℕ) (x : ℕ → ℕ) (a : Fin M) : ℕ := ∑ i ∈ range k, if x i = a then 1 else 0

/-- Only the first `k` entries of the array matter. -/
theorem occupation_congr (h : ∀ i < k, x i = y i) : occupation M k x = occupation M k y :=
  funext fun _ ↦ sum_congr rfl fun i hi ↦ by rw [h i (mem_range.1 hi)]

/-- One more entry is one more particle. -/
theorem occupation_succ (h : x k < M) :
    occupation M (k + 1) x = occupation M k x + Pi.single ⟨x k, h⟩ 1 := by
  ext a
  --> a : Fin M  ⊢ occupation M (k + 1) x a = (occupation M k x + Pi.single ⟨x k, h⟩ 1) a
  simp only [occupation, sum_range_succ, Pi.add_apply, Pi.single_apply, Fin.ext_iff, eq_comm]

/-- A sum over the sites, weighted by their occupations, is a sum over the array. -/
theorem sum_mul_occupation {R : Type*} [Semiring R] (hx : ∀ i < k, x i < M) (f : ℕ → R) :
    ∑ a : Fin M, f a * occupation M k x a = ∑ i ∈ range k, f (x i) := by
  simp only [occupation, Nat.cast_sum, mul_sum]
  --> ⊢ ∑ x_1, ∑ i ∈ range k, f ↑x_1 * ↑(if x i = ↑x_1 then 1 else 0) = ∑ i ∈ range k, f (x i)
  refine sum_comm.trans (sum_congr rfl fun i hi ↦ ?_)
  --> i : ℕ;  hi : i ∈ range k  ⊢ ∑ x_1, f ↑x_1 * ↑(if x i = ↑x_1 then 1 else 0) = f (x i)
  simpa [hx i (mem_range.1 hi)] using
    Fin.sum_univ_eq_sum_range (fun a ↦ if x i = a then f a else 0) M

/-- An array of `k` sites holds `k` particles. -/
theorem sum_occupation (hx : ∀ i < k, x i < M) : ∑ a, occupation M k x a = k := by
  simpa using sum_mul_occupation hx fun _ ↦ (1 : ℕ)

/-- The energy is the sum of the repulsion over all pairs of entries. -/
theorem pairEnergy_occupation {w : ℕ → ℕ → ℕ} (hx : ∀ i < k, x i < M) (hw : ∀ a b, w a b = w b a) :
    pairEnergy (fun a b : Fin M ↦ w a b) (occupation M k x) =
      ∑ i ∈ range k, ∑ l ∈ range i, w (x i) (x l) := by
  induction k with
  --> hx : ∀ i < 0, x i < M
  --> ⊢ pairEnergy (fun a b => ↑(w ↑a ↑b)) (occupation M 0 x) = ↑(∑ i ∈ range 0, ∑ l ∈ range i, w (x i) (x l))
  | zero => simp [pairEnergy, occupation]
  | succ k ih =>
    --> ih : (∀ i < k, x i < M) → pairEnergy (fun a b => ↑(w ↑a ↑b)) (occupation M k x) = ↑(∑ i ∈ range k, ∑ l ∈ range i, w (x i) (x l))
    --> hx : ∀ i < k + 1, x i < M
    --> ⊢ pairEnergy (fun a b => ↑(w ↑a ↑b)) (occupation M (k + 1) x) = ↑(∑ i ∈ range (k + 1), ∑ l ∈ range i, w (x i) (x l))
    obtain ⟨earlier, last⟩ := Nat.forall_lt_succ_right.1 hx
    --> earlier : ∀ m < k, x m < M;  last : x k < M
    rw [occupation_succ last, pairEnergy_add_single (by simp [hw]), ih earlier,
      sum_mul_occupation earlier fun b ↦ (w (x k) b : ℝ)]
    --> ⊢ ↑(∑ i ∈ range k, ∑ l ∈ range i, w (x i) (x l)) + ∑ i ∈ range k, ↑(w (x k) (x i)) = …
    simp [sum_range_succ]

end Positions

/-!
## Cuts in natural numbers

Since the number of particles is known, adding a constant to `k` only shifts `j`, and nothing needs
to be negative.
-/

section Naturals

variable {M N offset : ℕ} {w : ℕ → ℕ → ℕ} {v : ℕ → ℕ} {n : Fin M → ℕ}

/-- `totalEnergy` for an interaction and a potential that are tables of natural numbers. -/
abbrev tableEnergy (w : ℕ → ℕ → ℕ) (v : ℕ → ℕ) (n : Fin M → ℕ) : ℝ :=
  totalEnergy (fun a b : Fin M ↦ w a b) (fun a ↦ v a) n

/-- The cuts `y g i * pronic (∑ a, k g i a * n a - j g i)`, in blocks `g` of similar ones. -/
structure Cuts where
  /-- The number of blocks. -/
  blocks : ℕ
  /-- The number of cuts in each block. -/
  size : ℕ → ℕ
  /-- The weight of each cut. -/
  y : ℕ → ℕ → ℕ
  /-- The level of each cut. -/
  j : ℕ → ℕ → ℕ
  /-- The coefficient of each cut on each site. -/
  k : ℕ → ℕ → ℕ → ℕ
  /-- Any site. The calculation is quick if, in most blocks, most sites are just like it. -/
  origin : ℕ

namespace Cuts

variable (C : Cuts)

/-- The energy of the springs of the block `g` between two sites. -/
def springs (g a b : ℕ) : ℕ :=
  ∑ i ∈ range (C.size g),
    let distance := max (C.k g i a) (C.k g i b) - min (C.k g i a) (C.k g i b)
    C.y g i * (distance * distance)

/-- The distance needs no sign, since it is squared. -/
theorem cast_springs (g a b : ℕ) :
    (C.springs g a b : ℝ) = ∑ i ∈ range (C.size g), C.y g i * (C.k g i a - C.k g i b : ℝ) ^ 2 := by
  simp [springs, ← sq, max_sub_min_eq_abs']

/-- Springs are symmetric. -/
theorem springs_comm (g a b : ℕ) : C.springs g a b = C.springs g b a := by
  simp only [springs, max_comm, min_comm]

/-- Two sites between which the springs are slack look the same from every other site. -/
theorem springs_congr {g a o : ℕ} (h : C.springs g a o = 0) (b : ℕ) :
    C.springs g b a = C.springs g b o := by
  refine sum_congr rfl fun i hi ↦ ?_
  --> i : ℕ;  hi : i ∈ range (C.size g)
  --> ⊢ (have distance := max (C.k g i b) (C.k g i a) - min (C.k g i b) (C.k g i a); C.y g i * (distance * distance)) = have distance := max (C.k g i b) (C.k g i o) - min (C.k g i b) (C.k g i o); C.y g i * (distance * distance)
  obtain weightless | near := Nat.mul_eq_zero.1 (sum_eq_zero_iff.1 h i hi)
  --> weightless : C.y g i = 0
  · simp [weightless]
  --> near : (max (C.k g i a) (C.k g i o) - min (C.k g i a) (C.k g i o)) * (max (C.k g i a) (C.k g i o) - min (C.k g i a) (C.k g i o)) = 0
  · rw [show C.k g i a = C.k g i o by have := mul_self_eq_zero.1 near; /-> this : max (C.k g i a) (C.k g i o) - min (C.k g i a) (C.k g i o) = 0 -/ omega]

/-- `springs`, with a shortcut for sites that are like the origin. -/
def quickSprings (g a b : ℕ) : ℕ :=
  let left := C.springs g a C.origin
  let right := C.springs g b C.origin
  if min left right = 0 then left + right else C.springs g a b

/-- The shortcut doesn't change the value. -/
theorem quickSprings_eq (g a b : ℕ) : C.quickSprings g a b = C.springs g a b := by
  refine ite_eq_right_iff.2 fun h ↦ ?_
  --> h : min (C.springs g a C.origin) (C.springs g b C.origin) = 0
  --> ⊢ C.springs g a C.origin + C.springs g b C.origin = C.springs g a b
  obtain h | h := Nat.min_eq_zero_iff.1 h
  --> h : C.springs g a C.origin = 0
  · rw [h, zero_add, C.springs_comm g a b, C.springs_congr h]
  --> h : C.springs g b C.origin = 0
  · rw [h, add_zero, C.springs_congr h]

/-- The interaction of the minorant, of which only one triangle is calculated. -/
def interaction (w : ℕ → ℕ → ℕ) (a b : ℕ) : ℕ :=
  let triangle a b := if b ≤ a then w a b + ∑ g ∈ range C.blocks, C.quickSprings g a b else 0
  triangle (max a b) (min a b)

/-- The interaction of the minorant is symmetric. -/
theorem interaction_comm (a b : ℕ) : C.interaction w a b = C.interaction w b a := by
  rw [interaction, interaction, max_comm, min_comm]

/-- The interaction of the minorant is the old one plus all the springs. -/
theorem interaction_eq (hw : ∀ a b, w a b = w b a) (a b : ℕ) :
    C.interaction w a b = w a b + ∑ g ∈ range C.blocks, C.springs g a b := by
  obtain h | h := le_total a b <;>
    simp [interaction, h, quickSprings_eq, hw a b, C.springs_comm _ a b]

/-- `pronic (x - j)`, with subtraction that stops at zero. -/
def value (x j : ℕ) : ℕ := (x - j) * (x - j - 1) + (j - x) * (j - x + 1)

/-- One of the two terms of `value` is `pronic (x - j)`, and the other is zero. -/
theorem cast_value (x j : ℕ) : (value x j : ℝ) = pronic (x - j) := by
  obtain h | h := le_or_gt x j
  --> h : x ≤ j
  · simp [value, pronic, h]
    --> ⊢ (↑j - ↑x) * (↑j - ↑x + 1) = (↑x - ↑j) * (↑x - ↑j - 1)
    ring
  --> h : j < x
  · simp [value, pronic, h.le, h]

/-- `N` times what the cuts add to the potential. -/
def depth (N a : ℕ) : ℕ :=
  ∑ g ∈ range C.blocks, ∑ i ∈ range (C.size g), C.y g i * value (N * C.k g i a) (C.j g i)

/-- The potential of the minorant, rounded up. -/
def potential (N : ℕ) (v : ℕ → ℕ) (a : ℕ) : ℕ := v a + C.depth N a ⌈/⌉ N

/-- Whatever the cuts are, they give a minorant. -/
theorem tableEnergy_le (hw : ∀ a b, w a b = w b a) (hN : 0 < N) (hn : ∑ a, n a = N) :
    tableEnergy (C.interaction w) (C.potential N v) n ≤ tableEnergy w v n := by
  refine totalEnergy_le_of_cuts (ι := Fin M) ((range C.blocks).sigma fun g ↦ range (C.size g))
    (fun c ↦ C.y c.1 c.2) (fun c a ↦ C.k c.1 c.2 a) (fun c ↦ C.j c.1 c.2)
    (by simp) (fun a b ↦ ?_) (fun a ↦ ?_) hN hn
  --> a b : Fin M
  --> ⊢ ↑(C.interaction w ↑a ↑b) ≤ ↑(w ↑a ↑b) + ∑ c ∈ (range C.blocks).sigma fun g => range (C.size g), ↑(C.y c.fst c.snd) * (↑↑(C.k c.fst c.snd ↑a) - ↑↑(C.k c.fst c.snd ↑b)) ^ 2
  · simp [C.interaction_eq hw, cast_springs, sum_sigma]
  --> a : Fin M
  --> ⊢ ∑ c ∈ (range C.blocks).sigma fun g => range (C.size g), ↑(C.y c.fst c.snd) * pronic (↑N * ↑↑(C.k c.fst c.snd ↑a) - ↑↑(C.j c.fst c.snd)) ≤ ↑N * (↑(C.potential N v ↑a) - ↑(v ↑a))
  · have rounded : C.depth N a ≤ N * (C.depth N a ⌈/⌉ N) := le_smul_ceilDiv hN
    simpa [potential, depth, cast_value, sum_sigma] using (Nat.cast_le (α := ℝ)).2 rounded

end Cuts

/-!
## Nodes in natural numbers

A program describes a region by two arrays.
-/

/-- A node of the search. -/
structure Node where
  /-- The number of fixed particles. -/
  count : ℕ
  /-- The site of each of them. -/
  site : ℕ → ℕ
  /-- This is nonzero on the open sites. -/
  isOpen : ℕ → ℕ

namespace Node

variable {t l r : Node}

/-- The fixed particles of a node, as a state. -/
def fixed (M : ℕ) (t : Node) : Fin M → ℕ := occupation M t.count t.site

/-- The open sites of a node, as a set. -/
def openSites (M : ℕ) (t : Node) : Set (Fin M) := {a | t.isOpen a ≠ 0}

/-- `l` is `t` with one more particle on the site `c`, and `r` is `t` with `c` closed. -/
structure Splits (M c : ℕ) (t l r : Node) : Prop where
  /-- The left child has one more particle. -/
  count_left : l.count = t.count + 1
  /-- It is on the site `c`. -/
  site_new : l.site t.count = c
  /-- The others are as before. -/
  site_left : ∀ i < t.count, l.site i = t.site i
  /-- Every open site stays open on the left. -/
  open_left : ∀ a < M, t.isOpen a ≠ 0 → l.isOpen a ≠ 0
  /-- The right child has no more particles. -/
  count_right : r.count = t.count
  /-- They are as before. -/
  site_right : ∀ i < t.count, r.site i = t.site i
  /-- Every open site but `c` stays open on the right. -/
  open_right : ∀ a < M, t.isOpen a ≠ 0 → a ≠ c → r.isOpen a ≠ 0

/-- Trees for the two children make a tree for their parent. -/
theorem Splits.searchTree {c : ℕ} {E : (Fin M → ℕ) → ℝ} {T : Trial E} {pattern : ℕ → Fin M → ℕ}
    (h : Splits M c t l r) (hc : c < M) (left : SearchTree N T pattern (l.fixed M) (l.openSites M))
    (right : SearchTree N T pattern (r.fixed M) (r.openSites M)) :
    SearchTree N T pattern (t.fixed M) (t.openSites M) := by
  obtain rfl := h.site_new
  --> h : Splits M (l.site t.count) t l r;  hc : l.site t.count < M
  rw [fixed, h.count_left, occupation_succ hc, occupation_congr h.site_left] at left
  --> left : SearchTree N T pattern (occupation M t.count t.site + Pi.single ⟨l.site t.count, hc⟩ 1) (openSites M l)
  rw [fixed, h.count_right, occupation_congr h.site_right] at right
  --> right : SearchTree N T pattern (occupation M t.count t.site) (openSites M r)
  exact .branch ⟨_, hc⟩ (left.mono fun a ↦ h.open_left a a.2)
    (right.mono fun a ha ↦ h.open_right a a.2 ha.1 (Fin.val_ne_of_ne ha.2))

/-- The pair test, with the negative terms moved to the left. -/
def Passes (M N offset : ℕ) (w : ℕ → ℕ → ℕ) (v : ℕ → ℕ) (t : Node) : Prop :=
  let free := N - t.count
  let gain := offset + ∑ i ∈ range t.count, ∑ l ∈ range i, w (t.site i) (t.site l)
  let loss := ∑ i ∈ range t.count, v (t.site i)
  let field a := ∑ i ∈ range t.count, w a (t.site i)
  0 < free ∧ ∀ a < M, t.isOpen a = 0 ∨ ∀ b < a + 1, t.isOpen b = 0 ∨
    2 * loss + free * (v a + v b) ≤ 2 * gain + free * (field a + field b + (free - 1) * w a b)

/-- `Passes` is the pair test for the region of the node. -/
theorem Passes.pairTest (h : t.Passes M N offset w v) (hw : ∀ a b, w a b = w b a)
    (inside : ∀ i < t.count, t.site i < M) :
    PairTest (fun a b : Fin M ↦ w a b) (fun a ↦ v a) (-offset) (t.fixed M) (t.openSites M)
      (N - t.count) := by
  obtain ⟨free, pairs⟩ := h
  --> free : 0 < N - t.count
  --> pairs : ∀ a < M, t.isOpen a = 0 ∨ ∀ b < a + 1, t.isOpen b = 0 ∨ 2 * ∑ i ∈ range t.count, v (t.site i) + (N - t.count) * (v a + v b) ≤ 2 * (offset + ∑ i ∈ range t.count, ∑ l ∈ range i, w (t.site i) (t.site l)) + (N - t.count) * ((fun a => ∑ i ∈ range t.count, w a (t.site i)) a + (fun a => ∑ i ∈ range t.count, w a (t.site i)) b + (N - t.count - 1) * w a b)
  refine ⟨fun a b ↦ by rw [hw], free, fun a ha b hb ↦ ?_⟩
  --> a : Fin M;  ha : a ∈ openSites M t;  b : Fin M;  hb : b ∈ openSites M t
  --> ⊢ 2 * (-↑offset - totalEnergy (fun a b => ↑(w ↑a ↑b)) (fun a => ↑(v ↑a)) (fixed M t)) ≤ ↑(N - t.count) * ((↑(N - t.count) - 1) * ↑(w ↑a ↑b) - screened (fun a b => ↑(w ↑a ↑b)) (fun a => ↑(v ↑a)) (fixed M t) a - screened (fun a b => ↑(w ↑a ↑b)) (fun a => ↑(v ↑a)) (fixed M t) b)
  wlog ordered : b ≤ a generalizing a b
  --> this : ∀ a ∈ openSites M t, ∀ b ∈ openSites M t, b ≤ a → 2 * (-↑offset - totalEnergy (fun a b => ↑(w ↑a ↑b)) (fun a => ↑(v ↑a)) (fixed M t)) ≤ ↑(N - t.count) * ((↑(N - t.count) - 1) * ↑(w ↑a ↑b) - screened (fun a b => ↑(w ↑a ↑b)) (fun a => ↑(v ↑a)) (fixed M t) a - screened (fun a b => ↑(w ↑a ↑b)) (fun a => ↑(v ↑a)) (fixed M t) b)
  --> ordered : ¬b ≤ a
  · rw [hw a b]
    --> ⊢ … ≤ ↑(N - t.count) * ((↑(N - t.count) - 1) * ↑(w ↑b ↑a) - … - …)
    linarith [this b hb a ha (by omega)]
  --> ordered : b ≤ a
  have test := ((pairs a a.2).resolve_left ha b (by omega)).resolve_left hb
  --> test : 2 * ∑ i ∈ range t.count, v (t.site i) + (N - t.count) * (v ↑a + v ↑b) ≤ 2 * (offset + ∑ i ∈ range t.count, ∑ l ∈ range i, w (t.site i) (t.site l)) + (N - t.count) * ((fun a => ∑ i ∈ range t.count, w a (t.site i)) ↑a + (fun a => ∑ i ∈ range t.count, w a (t.site i)) ↑b + (N - t.count - 1) * w ↑a ↑b)
  have field (a : ℕ) := sum_mul_occupation inside fun b ↦ (w a b : ℝ)
  --> field : ∀ (a : ℕ), ∑ a_1, ↑(w a ↑a_1) * ↑(occupation M t.count t.site a_1) = ∑ i ∈ range t.count, ↑(w a (t.site i))
  push_cast [totalEnergy, screened, fixed, pairEnergy_occupation inside hw, field,
    sum_mul_occupation inside fun a ↦ (v a : ℝ)]
  --> ⊢ 2 * (-↑offset - (∑ x ∈ range t.count, ∑ x_1 ∈ range x, ↑(w (t.site x) (t.site x_1)) - ∑ i ∈ range t.count, ↑(v (t.site i)))) ≤ ↑(N - t.count) * ((↑(N - t.count) - 1) * ↑(w ↑a ↑b) - (↑(v ↑a) - ∑ i ∈ range t.count, ↑(w (↑a) (t.site i))) - (↑(v ↑b) - ∑ i ∈ range t.count, ↑(w (↑b) (t.site i))))
  rify [free] at test
  --> test : 2 * ∑ x ∈ range t.count, ↑(v (t.site x)) + ↑(N - t.count) * (↑(v ↑a) + ↑(v ↑b)) ≤ 2 * (↑offset + ∑ x ∈ range t.count, ∑ x_1 ∈ range x, ↑(w (t.site x) (t.site x_1))) + ↑(N - t.count) * (∑ x ∈ range t.count, ↑(w (↑a) (t.site x)) + ∑ x ∈ range t.count, ↑(w (↑b) (t.site x)) + (↑(N - t.count) - 1) * ↑(w ↑a ↑b))
  linarith

end Node

end Naturals

/-!
## Long numbers

The weights of an optimal plan are fractions that don't fit in a machine word. A program
can still check linear relations between them exactly, column by column as on paper.
-/

section LongNumbers

variable {κ : Type*} {B L : ℕ} {f g : ℕ → ℕ}

/-- The number whose `L` digits in base `B` are `f 0, f 1, …`. They needn't be less than `B`. -/
def ofLimbs (B L : ℕ) (f : ℕ → ℕ) : ℕ := ∑ l ∈ range L, f l * B ^ l

/-- Numbers with the same digits are equal. -/
theorem ofLimbs_congr (h : ∀ l < L, f l = g l) : ofLimbs B L f = ofLimbs B L g :=
  sum_congr rfl fun l hl ↦ by rw [h l (mem_range.1 hl)]

/-- A number can be multiplied digit by digit. -/
theorem ofLimbs_const_mul (c : ℕ) : ofLimbs B L (fun l ↦ c * f l) = c * ofLimbs B L f := by
  simp only [ofLimbs, mul_sum, mul_assoc]

/-- Numbers can be added digit by digit. -/
theorem ofLimbs_sum (s : Finset κ) (f : κ → ℕ → ℕ) :
    ofLimbs B L (fun l ↦ ∑ k ∈ s, f k l) = ∑ k ∈ s, ofLimbs B L (f k) := by
  simp only [ofLimbs, sum_mul, sum_comm (t := s)]

/-- A linear combination of numbers can be added up in two parts, by dividing each coefficient `e k`
by `h`. That keeps the digits short. -/
theorem ofLimbs_sum_mul {s : Finset κ} {e : κ → ℕ} {p : κ → ℕ → ℕ} {h : ℕ}
    (high : ∀ l < L, f l = ∑ k ∈ s, e k / h * p k l)
    (low : ∀ l < L, g l = ∑ k ∈ s, e k % h * p k l) :
    ofLimbs B L (fun l ↦ ∑ k ∈ s, e k * p k l) = h * ofLimbs B L f + ofLimbs B L g := by
  simp only [ofLimbs_congr high, ofLimbs_congr low, ofLimbs_sum, ofLimbs_const_mul, mul_sum,
    ← sum_add_distrib, ← mul_assoc, ← add_mul, Nat.div_add_mod]

/-- Comparison column by column, where `c l` is carried into the column `l`. -/
theorem ofLimbs_le_of_carries (c : ℕ → ℤ) (first : 0 ≤ c 0) (last : c L ≤ 0)
    (columns : ∀ l < L, f l + c l ≤ g l + B * c (l + 1)) : ofLimbs B L f ≤ ofLimbs B L g := by
  have key : ofLimbs B L f ≤ ofLimbs B L g + c L * B ^ L := by
    clear last
    induction L with
    --> columns : ∀ l < 0, ↑(f l) + c l ≤ ↑(g l) + ↑B * c (l + 1)
    --> ⊢ ↑(ofLimbs B 0 f) ≤ ↑(ofLimbs B 0 g) + c 0 * ↑B ^ 0
    | zero => simpa [ofLimbs]
    | succ L ih =>
      --> ih : (∀ l < L, ↑(f l) + c l ≤ ↑(g l) + ↑B * c (l + 1)) → ↑(ofLimbs B L f) ≤ ↑(ofLimbs B L g) + c L * ↑B ^ L
      --> columns : ∀ l < L + 1, ↑(f l) + c l ≤ ↑(g l) + ↑B * c (l + 1)
      --> ⊢ ↑(ofLimbs B (L + 1) f) ≤ ↑(ofLimbs B (L + 1) g) + c (L + 1) * ↑B ^ (L + 1)
      have earlier := ih fun l hl ↦ columns l (by omega)
      --> earlier : ↑(ofLimbs B L f) ≤ ↑(ofLimbs B L g) + c L * ↑B ^ L
      push_cast [ofLimbs, sum_range_succ] at earlier ⊢
      --> earlier : ∑ x ∈ range L, ↑(f x) * ↑B ^ x ≤ ∑ x ∈ range L, ↑(g x) * ↑B ^ x + c L * ↑B ^ L
      --> ⊢ ∑ x ∈ range L, ↑(f x) * ↑B ^ x + ↑(f L) * ↑B ^ L ≤ ∑ x ∈ range L, ↑(g x) * ↑B ^ x + ↑(g L) * ↑B ^ L + c (L + 1) * ↑B ^ (L + 1)
      linear_combination earlier + (B : ℤ) ^ L * columns L (by omega)
  zify
  --> ⊢ ↑(ofLimbs B L f) ≤ ↑(ofLimbs B L g)
  linear_combination key + (B : ℤ) ^ L * last

/-- Comparison column by column in `ℕ`, where every carry is shifted by `c 0`. -/
theorem ofLimbs_le_of_shifted_carries (c : ℕ → ℕ) (last : c 0 ≤ c L)
    (columns : ∀ l < L, f l + c 0 + B * c (l + 1) ≤ g l + c l + B * c 0) :
    ofLimbs B L f ≤ ofLimbs B L g :=
  ofLimbs_le_of_carries (fun l ↦ c 0 - c l) (by simp) (by simpa) fun l hl ↦ by
    --> ⊢ ↑(f l) + (↑(c 0) - ↑(c l)) ≤ ↑(g l) + ↑B * (↑(c 0) - ↑(c (l + 1)))
    linarith [columns l hl]

/-- Equality column by column in `ℕ`, where every carry is shifted by `c 0`. -/
theorem ofLimbs_eq_of_shifted_carries (c : ℕ → ℕ) (last : c L = c 0)
    (columns : ∀ l < L, f l + c l + B * c 0 = g l + c 0 + B * c (l + 1)) :
    ofLimbs B L f = ofLimbs B L g :=
  (ofLimbs_le_of_shifted_carries c last.ge fun l hl ↦ (columns l hl).ge).antisymm' <|
    ofLimbs_le_of_carries (fun l ↦ c l - c 0) (by simp) (by simp [last]) fun l hl ↦ by
      --> ⊢ ↑(f l) + (↑(c l) - ↑(c 0)) ≤ ↑(g l) + ↑B * (↑(c (l + 1)) - ↑(c 0))
      linarith [columns l hl]

/-- Comparing a decimal with a fraction takes two multiplications, however long the decimal is. -/
theorem decimal_le_iff {digits places : ℕ} {q : ℚ} :
    (OfScientific.ofScientific digits true places : ℝ) ≤ q ↔
      (digits * q.den : ℕ) ≤ q.num * (10 ^ places : ℕ) := by
  have h : (OfScientific.ofScientific digits true places : ℝ) = digits / 10 ^ places := by
    simp [NNRatCast.ofScientific_eq_ite]
  rw [h, Rat.cast_def, div_le_div_iff₀ (by positivity) (by positivity)]
  --> ⊢ ↑digits * ↑q.den ≤ ↑q.num * 10 ^ places ↔ ↑(digits * q.den) ≤ q.num * ↑(10 ^ places)
  norm_cast

/-- A fraction is below a decimal if it is so after clearing the denominators. -/
theorem lt_decimal_iff {digits places : ℕ} {q : ℚ} :
    q < (OfScientific.ofScientific digits true places : ℝ) ↔
      q.num * (10 ^ places : ℕ) < (digits * q.den : ℕ) :=
  lt_iff_lt_of_le_iff_le decimal_le_iff

end LongNumbers

/-!
# Part III. This certificate

Read this part beside `numerics.py`, which defines `N`, `M` and the other names that you won't find
above. Lean knows nothing about the arrays of `data.npz`, except what that file asserts.
-/

namespace System

open Numerics

/-- `cite facts` proves a goal that is a case of one of the assertions of `numerics.py`. It reads
`p or q` as `¬p → q`, and leaves such conditions and the ranges of the indices to `omega`. -/
macro "cite " facts:ident : tactic => `(tactic| (
  have assertions := $facts
  simp only [Facts, or_iff_not_imp_left, forall_and] at assertions
  casesm* _ ∧ _
  intros
  apply_assumption (transparency := .reducible) -symm -exfalso <;> omega))

/-!
## The system

`numerics.py` repeats the cells and the table of `Problem.lean`. We check that it does so
faithfully, and from then on speak only of its copy.
-/

/-- `numerics.py` wraps its sizes in a test that not even the kernel can evaluate. So a proof can
depend on their values only by using this lemma. -/
theorem sealed_eq (x : ℕ) : sealed x = x := if_pos Real.pi_pos

/-- The number of electrons. -/
theorem N_eq : N = 19 := sealed_eq 19

/-- The number of cells. -/
theorem M_eq : M = 225 := sealed_eq 225

seal sealed nth cell_mass cell_repulsion ofLimbs N M trial_offset exception_count symmetry_count
    node_count minorant_count region_count column_count cut_block correction_limbs plan_size
    plan_limbs

/-- The mean number of electrons in a cell. -/
abbrev ρ (a : Fin M) : ℝ := density a

/-- The repulsion between electrons in two cells, in hartree. -/
abbrev w (a b : Fin M) : ℝ := interaction a b

/-- The repulsion between electrons in two cells, in units of `2⁻⁴⁰` hartree. It is whole. -/
abbrev W (a b : Fin M) : ℝ := cell_repulsion a b

/-- The masses are in units of `2⁻⁴⁰`. -/
theorem density_eq (a : ℕ) : density a = cell_mass a / 2 ^ 40 := by norm_num [density]

/-- The table of repulsions is in units of `2⁻⁴⁰`. -/
theorem interaction_eq (a b : ℕ) : interaction a b = cell_repulsion a b / 2 ^ 40 := by
  norm_num [interaction]

/-- The energy in hartree, from that in units of `2⁻⁴⁰`. -/
theorem pairEnergy_w : pairEnergy w = fun n ↦ pairEnergy W n / 2 ^ 40 := by
  simp only [← pairEnergy_div_const, ← interaction_eq]

/-- The repulsion is symmetric. -/
theorem cell_repulsion_comm (a b : ℕ) : cell_repulsion a b = cell_repulsion b a := by
  simp only [cell_repulsion, steps_apart, add_comm]

/-- The cells are copied faithfully. -/
theorem cells_getD (a : Cell) :
    cells.getD a default = ((coordinate a 0, coordinate a 1, coordinate a 2), cell_mass a) := by
  have copied : cells == (List.range M).map fun a ↦
      ((coordinate a 0, coordinate a 1, coordinate a 2), cell_mass a) := by
    rw [M_eq]
    --> ⊢ (cells == List.map … (List.range 225)) = true
    decide +kernel
  rw [eq_of_beq copied, List.getD_eq_getElem?_getD, List.getElem?_map,
    List.getElem?_range (a.2.trans_eq M_eq.symm), Option.map_some, Option.getD_some]

/-- The table is copied faithfully. -/
theorem table_getD (i j k : ℕ) : ((table.getD i []).getD j []).getD k 0 = table_entry i j k := by
  have copied : table == (List.range table_x).map fun i ↦ (List.range table_y).map fun j ↦
      (List.range table_z).map (table_entry i j) := by decide +kernel
  by_cases hi : i < table_x <;> by_cases hj : j < table_y <;> by_cases hk : k < table_z <;>
    simp [eq_of_beq copied, table_entry, hi, hj, hk]

/-- `Claim` in the language of plans. -/
theorem claim_iff {bound : ℝ} : Claim bound ↔ IsLowerBound (pairEnergy w) N ρ bound := by
  have hρ : mass = fun a : Cell ↦ density a := by
    ext a
    --> a : Cell  ⊢ mass a = density ↑a
    rw [mass, cells_getD, density_eq]
  have hw : repulsion = fun a b : Cell ↦ interaction a b := by
    ext a b
    --> a b : Cell  ⊢ repulsion a b = interaction ↑a ↑b
    simp only [repulsion, cells_getD, table_getD, interaction_eq, cell_repulsion, steps_apart,
      Nat.dist]
  have h : Claim bound ↔ IsLowerBound (pairEnergy repulsion) 19 mass bound :=
    ⟨fun h P ↦ h _ _ (fun n hn ↦ ⟨P.prob_nonneg n hn, P.sum_state n hn⟩) P.sum_prob P.density,
      fun h S p hS h1 hm ↦ h ⟨S, p, fun n hn ↦ (hS n hn).1, fun n hn ↦ (hS n hn).2, h1, hm⟩⟩
  unfold w ρ
  --> ⊢ Claim bound ↔ IsLowerBound (pairEnergy fun a b => interaction ↑a ↑b) N (fun a => density ↑a) bound
  rw [N_eq, M_eq, h, hρ, hw]

/-!
## The trial potential

The search works in units of `2⁻⁴⁰` hartree. Its potential is whole, and the correction is a long
fraction.
-/

seal trial_potential

section Exceptions

local notation "long" => ofLimbs 10000 correction_limbs

/-- What is taken off the trial potential of a cell. -/
def correction (a : ℕ) : ℝ := long (correction_digit a) / long correction_scale

/-- The correction makes up for the deficit of every exception. -/
theorem exception_deficit_le (facts : Facts) {j : ℕ} (hj : j < exception_count) :
    exception_deficit j ≤ ∑ i ∈ range N, correction (exception_cell j i) := by
  have lifted : long (exception_deficit j * correction_scale ·) ≤ long (exception_lift j) :=
    ofLimbs_le_of_shifted_carries (exception_carry j) (by cite facts) (by cite facts)
  have pos : 0 < long correction_scale := by
    rw [correction_limbs, sealed_eq]
    --> ⊢ 0 < ofLimbs 10000 12 correction_scale
    decide +kernel
  unfold exception_lift correction at *
  --> lifted : … ≤ long fun l => ∑ i ∈ range N, correction_digit (exception_cell j i) l
  --> ⊢ ↑(exception_deficit j) ≤ ∑ i ∈ range N, ↑(long (correction_digit (exception_cell j i))) / ↑(long correction_scale)
  rw [ofLimbs_const_mul, ofLimbs_sum] at lifted
  --> lifted : exception_deficit j * long correction_scale ≤ ∑ k ∈ range N, long (correction_digit (exception_cell j k))
  rw [← sum_div, le_div_iff₀ (Nat.cast_pos.2 pos)]
  --> ⊢ ↑(exception_deficit j) * ↑(long correction_scale) ≤ ∑ i ∈ range N, …
  exact mod_cast lifted

/-- The trial potential of `numerics.py`, with its exceptions and its correction. -/
def trial (facts : Facts) : Trial (pairEnergy W) where
  potential a := trial_potential a
  offset := trial_offset
  exceptions := {n | ∃ j < exception_count, n = occupation M N (exception_cell j)}
  correction a := correction a
  correction_nonneg _ := div_nonneg (Nat.cast_nonneg _) (Nat.cast_nonneg _)
  lifted := by
    --> ⊢ ∀ n ∈ {n | ∃ j < exception_count, n = occupation M N (exception_cell j)}, ∑ a, (↑(trial_potential ↑a) - correction ↑a) * ↑(n a) ≤ ↑trial_offset + pairEnergy W n
    rintro _ ⟨j, hj, rfl⟩
    --> j : ℕ;  hj : j < exception_count
    --> ⊢ ∑ a, … * ↑(occupation M N (exception_cell j) a) ≤ ↑trial_offset + pairEnergy W (occupation M N (exception_cell j))
    have inside : ∀ i < N, exception_cell j i < M := by cite facts
    rw [sum_mul_occupation inside fun a ↦ trial_potential a - correction a, sum_sub_distrib,
      pairEnergy_occupation inside cell_repulsion_comm]
    --> ⊢ ∑ x ∈ range N, ↑(trial_potential (exception_cell j x)) - ∑ x ∈ range N, correction (exception_cell j x) ≤ ↑trial_offset + ↑(∑ i ∈ range N, ∑ l ∈ range i, cell_repulsion (exception_cell j i) (exception_cell j l))
    grw [← exception_deficit_le facts hj, sub_le_iff_le_add, exception_deficit]
    --> ⊢ … ≤ … + ↑(∑ i ∈ range N, trial_potential (exception_cell j i) - (trial_offset + ∑ i ∈ range N, ∑ k ∈ range i, cell_repulsion (exception_cell j i) (exception_cell j k)))
    exact mod_cast le_add_tsub

/-- An array that agrees with a row of `exception_cell` is an exception. -/
theorem occupation_mem_exceptions (facts : Facts) {x : ℕ → ℕ} {j : ℕ} (hj : j < exception_count)
    (same : ∀ i < N, x i = exception_cell j i) : occupation M N x ∈ (trial facts).exceptions :=
  ⟨j, hj, occupation_congr same⟩

/-- The lower bound that the corrected potential gives, in hartree. -/
def dualEnergy : ℚ :=
  ((∑ a ∈ range M, cell_mass a * trial_potential a : ℕ) -
    long correction_total / long correction_scale) / 2 ^ 80 - trial_offset / 2 ^ 40

/-- `dualEnergy` is indeed the bound of the trial potential. -/
theorem bound_trial (facts : Facts) : (trial facts).bound ρ / 2 ^ 40 = dualEnergy := by
  have total : long correction_total = ∑ a ∈ range M, cell_mass a * long (correction_digit a) := by
    simp only [← ofLimbs_const_mul, ← ofLimbs_sum]
    --> ⊢ long correction_total = long fun l => ∑ k ∈ range M, cell_mass k * correction_digit k l
    exact ofLimbs_congr (by cite facts)
  push_cast [dualEnergy, total, sum_range]
  --> ⊢ (trial facts).bound ρ / 2 ^ 40 = (∑ x, ↑(cell_mass ↑x) * ↑(trial_potential ↑x) - (∑ x, ↑(cell_mass ↑x) * ↑(long (correction_digit ↑x))) / ↑(long correction_scale)) / 2 ^ 80 - ↑trial_offset / 2 ^ 40
  simp only [Trial.bound, trial, correction, density_eq, mul_comm _ (_ / (2 : ℝ) ^ 40), mul_sub,
    div_mul_eq_mul_div, ← mul_div_assoc, sum_sub_distrib, ← sum_div]
  --> ⊢ (-↑trial_offset + ((∑ i, ↑(cell_mass ↑i) * ↑(trial_potential ↑i)) / 2 ^ 40 - (∑ i, ↑(cell_mass ↑i) * ↑(long (correction_digit ↑i))) / 2 ^ 40 / ↑(long correction_scale))) / 2 ^ 40 = …
  ring

end Exceptions

/-!
## The symmetries

`numerics.py` checks that some maps of the cells are permutations, which keep the repulsion, the
trial potential and the list of exceptions.
-/

/-- The symmetry `g` moves each cell `a` to `cell_image g a`. -/
theorem exists_isSymmetry (facts : Facts) {g : ℕ} (hg : g < symmetry_count) :
    ∃ σ, (trial facts).IsSymmetry σ ∧ ∀ a, σ a = cell_image g a := by
  have inside (a : Fin M) : cell_image g a < M := by cite facts
  have injective (a b : Fin M) (h : a ≠ b) : cell_image g a ≠ cell_image g b := by cite facts
  obtain ⟨σ, hσ⟩ : ∃ σ : Equiv.Perm (Fin M), ∀ a, σ a = cell_image g a :=
    ⟨.ofBijective (fun a ↦ ⟨_, inside a⟩) <| Finite.injective_iff_bijective.1 fun a b h ↦
      not_imp_not.1 (injective a b) (Fin.val_eq_of_eq h), fun _ ↦ rfl⟩
  refine ⟨σ, ⟨fun n ↦ ?_, ?_⟩, hσ⟩
  --> n : Fin M → ℕ  ⊢ (trial facts).excess (n ∘ ⇑σ) = (trial facts).excess n
  · have potential (a : Fin M) : trial_potential (cell_image g a) = trial_potential a := by
      cite facts
    have pair (a b : Fin M) :
        cell_repulsion (cell_image g a) (cell_image g b) = cell_repulsion a b := by cite facts
    conv_rhs => rw [Trial.excess, ← pairEnergy_comp W σ, ← Equiv.sum_comp σ]
    --> ⊢ (trial facts).excess (n ∘ ⇑σ) = (trial facts).offset + pairEnergy (fun a b => W (σ a) (σ b)) (n ∘ ⇑σ) - ∑ i, (trial facts).potential (σ i) * ↑(n (σ i))
    simp only [Trial.excess, trial, W, hσ, potential, pair, Function.comp_apply]
  --> ⊢ ∀ n ∈ (trial facts).exceptions, n ∘ ⇑σ ∈ (trial facts).exceptions
  · rintro _ ⟨j, hj, rfl⟩
    --> j : ℕ;  hj : j < exception_count  ⊢ occupation M N (exception_cell j) ∘ ⇑σ ∈ (trial facts).exceptions
    refine ⟨exception_source g j, Nat.mod_lt _ hj.pos, funext fun a ↦ ?_⟩
    --> a : Fin M
    --> ⊢ (occupation M N (exception_cell j) ∘ ⇑σ) a = occupation M N (exception_cell (exception_source g j)) a
    change exception_occupation j (σ a) = exception_occupation (exception_source g j) a
    rw [hσ]
    --> ⊢ exception_occupation j (cell_image g ↑a) = exception_occupation (exception_source g j) ↑a
    cite facts

/-!
## The lower bound

`numerics.py` numbers the nodes of a tree, and checks the rule at each. How the tree and the cuts
are stored plays no part.
-/

section LowerBound

/-- The nodes of the tree. -/
abbrev node (t : ℕ) : Node := ⟨fixed_count t, fixed_cell t, is_open t⟩

/-- What the program checks at a leaf that names the minorant `m`. -/
theorem exists_cuts {m t : ℕ} (h : minorant_passes m = 1) (ht : t < node_count)
    (code : node_code t = M + m) :
    ∃ C : Cuts, (node t).Passes M N trial_offset
      (C.interaction cell_repulsion) (C.potential N trial_potential) := by
  have holds {p : Prop} {_ : Decidable p} : (if p then 1 else 0) = 1 → p := by simp
  unfold minorant_passes at h
  extract_lets _ y j k blocks size _ _ _ _ w v _ at h
  --> y j : ℕ → ℕ;  k : ℕ → ℕ → ℕ;  blocks : ℕ;  size : ℕ → ℕ;  springs✝ : ℕ → ℕ → ℕ → ℕ
  --> stretch✝ : ℕ → ℕ → ℕ;  quick_springs✝ : ℕ → ℕ → ℕ → ℕ;  lower_half✝ w : ℕ → ℕ → ℕ
  --> v leaf_passes✝ : ℕ → ℕ
  --> h : (if ∀ t < node_count, node_code t ≠ M + m ∨ leaf_passes✝ t = 1 then 1 else 0) = 1
  let C : Cuts :=
    { blocks, size, origin := M
      y g i := y (cut_block * g + i)
      j g i := j (cut_block * g + i)
      k g i a := k a (cut_block * g + i) }
  have hw : w = C.interaction cell_repulsion := rfl
  have hv : v = C.potential N trial_potential := rfl
  have passes : (node t).Passes M N trial_offset w v :=
    holds ((holds h t ht).neg_resolve_left code)
  exact ⟨C, hw ▸ hv ▸ passes⟩

variable (facts : Facts) {t : ℕ}

/-- There is a search tree for the region of the node `t`. -/
abbrev HasTree (t : ℕ) : Prop :=
  SearchTree N (trial facts) (fun k a ↦ pattern k a) ((node t).fixed M) ((node t).openSites M)

/-- Every leaf is of one of the three kinds. -/
theorem hasTree_of_leaf (ht : t < node_count) (leaf : M ≤ node_code t) : HasTree facts t := by
  have inside : ∀ i < fixed_count t, fixed_cell t i < M := by cite facts
  have count : ∑ a, (node t).fixed M a = fixed_count t := sum_occupation inside
  obtain named | other := lt_or_ge (node_code t) (M + minorant_count)
  --> named : node_code t < M + minorant_count
  · obtain ⟨m, code⟩ := Nat.exists_eq_add_of_le leaf
    --> m : ℕ;  code : node_code t = M + m
    obtain ⟨C, passes⟩ := exists_cuts (by cite facts) ht code
    --> C : Cuts
    --> passes : Node.Passes M N trial_offset (C.interaction cell_repulsion) (C.potential N trial_potential) (node t)
    have free : 0 < N - fixed_count t := passes.1
    refine .minorant (k := N - fixed_count t) (passes.pairTest C.interaction_comm inside)
      (by omega) fun n hn ↦ ?_
    --> n : Fin M → ℕ;  hn : ∑ a, n a = N
    --> ⊢ totalEnergy (fun a b => ↑(C.interaction cell_repulsion ↑a ↑b)) (fun a => ↑(C.potential N trial_potential ↑a)) n - -↑trial_offset ≤ (trial facts).excess n
    rw [sub_neg_eq_add, add_comm, Trial.excess, add_sub_assoc]
    --> ⊢ ↑trial_offset + … ≤ (trial facts).offset + (pairEnergy W n - ∑ a, (trial facts).potential a * ↑(n a))
    exact add_le_add le_rfl (C.tableEnergy_le cell_repulsion_comm (by omega) hn)
  --> other : M + minorant_count ≤ node_code t
  obtain listed | image := lt_or_ge (node_exception t) exception_count
  --> listed : node_exception t < exception_count
  · have full : fixed_count t = N := by cite facts
    refine .exception (count.trans full) ?_
    --> ⊢ Node.fixed M (node t) ∈ (trial facts).exceptions
    simp only [Node.fixed, full]
    --> ⊢ occupation M N (fixed_cell t) ∈ (trial facts).exceptions
    exact occupation_mem_exceptions facts listed (by cite facts)
  --> image : exception_count ≤ node_exception t
  obtain ⟨σ, symmetry, moves⟩ :=
    exists_isSymmetry (g := node_symmetry t) facts (Nat.mod_lt _ (by cite facts))
  --> σ : Equiv.Perm (Fin M);  symmetry : (trial facts).IsSymmetry σ
  --> moves : ∀ (a : Fin M), ↑(σ a) = cell_image (node_symmetry t) ↑a
  refine .image (node_pattern t) symmetry (σ.forall_congr_right.1 fun a ↦ ?_) fun j hj ↦ ?_
  --> a : Fin M
  --> ⊢ (fun a => pattern (node_pattern t) ↑a) (σ a) ≤ (Node.fixed M (node t) ∘ ⇑(Equiv.symm σ)) (σ a)
  · have : pattern (node_pattern t) (cell_image (node_symmetry t) a) ≤ fixed_on t a := by cite facts
    simpa [moves, Node.fixed, occupation, fixed_on] using this
  --> j : ℕ;  hj : j ≤ node_pattern t
  --> ⊢ ∃ a ∉ Node.openSites M (node t), Node.fixed M (node t) a < pattern j ↑a
  · have lacks : 0 ≠ ∑ a ∈ range M,
        if pattern j a ≠ 0 ∧ is_open t a = 0 ∧ fixed_on t a < pattern j a then 1 else 0 := by
      cite facts
    obtain ⟨a, ha, h⟩ := exists_ne_zero_of_sum_ne_zero lacks.symm
    --> a : ℕ;  ha : a ∈ range M
    --> h : (if pattern j a ≠ 0 ∧ is_open t a = 0 ∧ fixed_on t a < pattern j a then 1 else 0) ≠ 0
    obtain ⟨⟨-, closed, few⟩, -⟩ := ite_ne_right_iff.1 h
    --> closed : is_open t a = 0;  few : fixed_on t a < pattern j a
    exact ⟨⟨a, mem_range.1 ha⟩, not_not.2 closed, few⟩

/-- Every node has a tree, because its children come after it. -/
theorem hasTree {t : ℕ} (ht : t < node_count) : HasTree facts t := by
  obtain leaf | cell := le_or_gt M (node_code t)
  --> leaf : M ≤ node_code t
  · exact hasTree_of_leaf facts ht leaf
  --> cell : node_code t < M
  have later : t + 1 < second_child t := by cite facts
  have within : second_child t < node_count := by cite facts
  have splits : Node.Splits M (node_code t) (node t) (node (t + 1)) (node (second_child t)) := by
    constructor <;> dsimp only <;> cite facts
  exact splits.searchTree cell (hasTree (later.trans within)) (hasTree within)
termination_by node_count - t

/-- **The branch-and-cut theorem, applied.** The energies are in units of `2⁻⁴⁰` hartree. -/
theorem isLowerBound : IsLowerBound (pairEnergy W) N ρ ((trial facts).bound ρ) := by
  have root : HasTree facts 0 := hasTree facts (by cite facts)
  have none_fixed : fixed_count 0 = 0 := by cite facts
  have all_open (a : Fin M) : is_open 0 a ≠ 0 := by cite facts
  simp only [HasTree, Node.fixed, none_fixed] at root
  --> root : SearchTree N (trial facts) (fun k a => pattern k ↑a) (occupation M 0 (fixed_cell 0)) (Node.openSites M (node 0))
  exact isLowerBound_of_searchTree (root.mono fun a _ ↦ all_open a) ρ

end LowerBound

/-!
## The upper bound

`data.npz` holds a plan. `numerics.py` checks three linear relations between its weights, digit by
digit, which give its total probability, its density and its energy.
-/

section UpperBound

local notation "long" => ofLimbs 10000 plan_limbs

/-- The probability of the state `j` of the plan. -/
def probability (j : ℕ) : ℝ := long (plan_weight j) / long plan_scale / 2 ^ 40

/-- The mean energy of the plan, in hartree. -/
def planEnergy : ℚ := (2 ^ 32 * long plan_high + long plan_low : ℕ) / long plan_scale / 2 ^ 80

/-- The probabilities have a denominator. -/
theorem plan_scale_ne_zero : (long plan_scale : ℝ) ≠ 0 := by
  rw [Nat.cast_ne_zero, plan_limbs, sealed_eq]
  --> ⊢ ofLimbs 10000 15 plan_scale ≠ 0
  decide +kernel

/-- The mean of a whole quantity can be added up digit by digit. -/
theorem sum_probability_mul (f : ℕ → ℕ) :
    ∑ j ∈ range plan_size, probability j * f j =
      long (fun l ↦ ∑ j ∈ range plan_size, f j * plan_weight j l) / long plan_scale / 2 ^ 40 := by
  push_cast [ofLimbs_sum, ofLimbs_const_mul, sum_div, probability]
  --> ⊢ ∑ j ∈ range plan_size, ↑(long (plan_weight j)) / ↑(long plan_scale) / 2 ^ 40 * ↑(f j) = ∑ i ∈ range plan_size, ↑(f i) * ↑(long (plan_weight i)) / ↑(long plan_scale) / 2 ^ 40
  exact sum_congr rfl fun j _ ↦ by ring

/-- The probabilities add up to one. -/
theorem sum_probability (facts : Facts) : ∑ j ∈ range plan_size, probability j = 1 := by
  have total : long plan_total = long fun l ↦ ∑ j ∈ range plan_size, plan_weight j l :=
    ofLimbs_congr (by cite facts)
  have one : (long plan_total / long plan_scale / 2 ^ 40 : ℚ) = 1 := by
    rw [plan_limbs, sealed_eq]
    --> ⊢ ↑(ofLimbs 10000 15 plan_total) / ↑(ofLimbs 10000 15 plan_scale) / 2 ^ 40 = 1
    decide +kernel
  rify at one
  simpa [← total, one] using sum_probability_mul 1

/-- The plan has exactly the right density. -/
theorem sum_probability_mul_occupation (facts : Facts) (a : Fin M) :
    ∑ j ∈ range plan_size, probability j * plan_occupation a j = ρ a := by
  have total : long (plan_mass a) = long (cell_mass a * plan_scale ·) :=
    ofLimbs_eq_of_shifted_carries (plan_carry a) (by cite facts) (by cite facts)
  unfold plan_mass at total
  --> total : (long fun l => ∑ j ∈ range plan_size, plan_occupation (↑a) j * plan_weight j l) = …
  rw [sum_probability_mul, total, ofLimbs_const_mul, Nat.cast_mul,
    mul_div_cancel_right₀ _ plan_scale_ne_zero, ρ, density_eq]

/-- The plan has exactly the energy listed. -/
theorem sum_probability_mul_energy (facts : Facts) :
    (∑ j ∈ range plan_size, probability j * plan_energy j) / 2 ^ 40 = planEnergy := by
  have total : long (fun l ↦ ∑ j ∈ range plan_size, plan_energy j * plan_weight j l) =
      2 ^ 32 * long plan_high + long plan_low := ofLimbs_sum_mul (by cite facts) (by cite facts)
  push_cast [sum_probability_mul, total, planEnergy]
  --> ⊢ (4294967296 * ↑(long plan_high) + ↑(long plan_low)) / ↑(long plan_scale) / 2 ^ 40 / 2 ^ 40 = (4294967296 * ↑(long plan_high) + ↑(long plan_low)) / ↑(long plan_scale) / 2 ^ 80
  ring

/-- There is a plan whose mean energy is `planEnergy`. -/
theorem exists_plan (facts : Facts) : ∃ P : Plan N ρ, P.mean (pairEnergy w) = planEnergy := by
  have inside : ∀ j < plan_size, ∀ i < N, plan_cell j i < M := by cite facts
  obtain ⟨P, mean⟩ := Plan.exists_of_mixture (n := fun j ↦ occupation M N (plan_cell j))
    (nonneg := fun j _ ↦ by unfold probability; /-> j : ℕ;  x✝ : j ∈ range plan_size  ⊢ 0 ≤ ↑(long (plan_weight j)) / ↑(long plan_scale) / 2 ^ 40 -/ positivity)
    (particles := fun j hj ↦ sum_occupation (inside j (mem_range.1 hj)))
    (total := sum_probability facts) (density := sum_probability_mul_occupation facts)
  --> P : Plan N ρ
  --> mean : ∀ (f : (Fin M → ℕ) → ℝ), P.mean f = ∑ k ∈ range plan_size, probability k * f (occupation M N (plan_cell k))
  use P
  --> ⊢ P.mean (pairEnergy w) = ↑planEnergy
  rw [pairEnergy_w, mean, ← sum_probability_mul_energy facts, sum_div]
  --> ⊢ ∑ k ∈ range plan_size, probability k * (pairEnergy W (occupation M N (plan_cell k)) / 2 ^ 40) = ∑ i ∈ range plan_size, probability i * ↑(plan_energy i) / 2 ^ 40
  refine sum_congr rfl fun j hj ↦ ?_
  --> j : ℕ;  hj : j ∈ range plan_size
  --> ⊢ probability j * (pairEnergy W (occupation M N (plan_cell j)) / 2 ^ 40) = probability j * ↑(plan_energy j) / 2 ^ 40
  rw [pairEnergy_occupation (inside j (mem_range.1 hj)) cell_repulsion_comm, plan_energy, mul_div]

/-- **The upper bound.** -/
theorem not_claim (facts : Facts) {bound : ℝ} (h : planEnergy < bound) : ¬Claim bound := by
  obtain ⟨P, hP⟩ := exists_plan facts
  --> P : Plan N ρ;  hP : P.mean (pairEnergy w) = ↑planEnergy
  exact fun claim ↦ (claim_iff.1 claim P).not_gt (hP.trans_lt h)

end UpperBound

/-!
## The result
-/

/-- The lower bound, in hartree. -/
theorem claim_of_le (facts : Facts) {bound : ℝ} (h : bound ≤ dualEnergy) : Claim bound := by
  rw [claim_iff, pairEnergy_w]
  --> ⊢ IsLowerBound (fun n => pairEnergy W n / 2 ^ 40) N ρ bound
  exact ((isLowerBound facts).div_const (by positivity)).mono (h.trans (bound_trial facts).ge)

/-- The strictly-correlated-electron energy, in hartree and in lowest terms. -/
def exactEnergy : ℚ :=
  5535210701899194667374097408024657825254840458859287512129373403842027 /
    103305024708286249589835625412365915894739254208273323051310899003392

/-- **The exact answer.** The two bounds are the same fraction, so the plan is optimal. -/
theorem claim_iff_le_exactEnergy (facts : Facts) {bound : ℝ} :
    Claim bound ↔ bound ≤ exactEnergy := by
  have lower : dualEnergy = exactEnergy := by
    rw [dualEnergy, M_eq, trial_offset, sealed_eq, correction_limbs, sealed_eq]
    --> ⊢ (↑(∑ a ∈ range 225, cell_mass a * trial_potential a) - ↑(ofLimbs 10000 12 correction_total) / ↑(ofLimbs 10000 12 correction_scale)) / 2 ^ 80 - ↑0 / 2 ^ 40 = exactEnergy
    decide +kernel
  have upper : planEnergy = exactEnergy := by
    rw [planEnergy, plan_limbs, sealed_eq]
    --> ⊢ ↑(2 ^ 32 * ofLimbs 10000 15 plan_high + ofLimbs 10000 15 plan_low) / ↑(ofLimbs 10000 15 plan_scale) / 2 ^ 80 = exactEnergy
    decide +kernel
  exact ⟨fun h ↦ not_lt.1 fun above ↦ not_claim facts (upper ▸ above) h,
    fun h ↦ claim_of_le facts (lower ▸ h)⟩

end System

end SCE

open SCE SCE.System in
/-- `main` has to be stated in decimals, so here is that fraction to 1,000 places. -/
theorem main : Facts → Claim (53.5812339964060546722708548877208727206368463415246391037069957982945356674461362164941941034654095124370895910320256371042649741083017156984499767701873251718040917226712147503737306711545731353021874690139461538494414696762002225589187206118723470768971850820870480463545882837017372966933269007009740553663635149625100958826068599881670501701413666896949551402011891749692836535979768169538449849735955955742241486132072554056143547133274777970918888230146527500452519798795944091932152671591452558341274379039466420626848070818011188121617373252226804777473213847020509498360466808214978709589474149448038561059245544223395598160505560565469198912841857418968580767613977203503117281037291267973399371222786584596025202942881736787642431421863524720371034423656998960296486022549605045779163629464238107190748326684623820741198541029517195478324161534413443940050473070274342681283603212629753854567380975230250925524806429569424872974250352167613107846653912548727190844449988995399129998424695470) ∧ ¬Claim (53.5812339964060546722708548877208727206368463415246391037069957982945356674461362164941941034654095124370895910320256371042649741083017156984499767701873251718040917226712147503737306711545731353021874690139461538494414696762002225589187206118723470768971850820870480463545882837017372966933269007009740553663635149625100958826068599881670501701413666896949551402011891749692836535979768169538449849735955955742241486132072554056143547133274777970918888230146527500452519798795944091932152671591452558341274379039466420626848070818011188121617373252226804777473213847020509498360466808214978709589474149448038561059245544223395598160505560565469198912841857418968580767613977203503117281037291267973399371222786584596025202942881736787642431421863524720371034423656998960296486022549605045779163629464238107190748326684623820741198541029517195478324161534413443940050473070274342681283603212629753854567380975230250925524806429569424872974250352167613107846653912548727190844449988995399129998424695471) :=
  fun facts ↦ ⟨(claim_iff_le_exactEnergy facts).2 (decimal_le_iff.2 (by decide +kernel)),
    mt (claim_iff_le_exactEnergy facts).1 (not_le.2 (lt_decimal_iff.2 (by decide +kernel)))⟩
```
